# Twisting hydrogen peroxide: a lower bound proved in Lean

## Problem

I want a rigorous lower bound on the ground-state energy of hydrogen peroxide, H₂O₂, at each of four geometries. The twist about the O–O bond, the dihedral angle H–O–O–H, takes the values 0, 60, 120 and 180 degrees. The O–O bond stays 2.745 bohr long, the O–H bonds 1.817 bohr, and the O–O–H angles stay at 100 degrees. The Hamiltonian is the nonrelativistic Coulomb one, with fixed point nuclei, and the energy includes their repulsion. The quantity to bound is the mean of the four ground-state energies. Its known value, an estimate, is -151.559 hartree.

## Result

The exact value is at least -157.362875. That is below the reference value by 3.8% of that value's size.

## The claim in Lean 4

```lean
import Mathlib

open MeasureTheory

abbrev Space := EuclideanSpace ℝ (Fin 3)

/-- The Coulomb energy of electrons at `x`, among nuclei given as (charge, position). -/
noncomputable def potential {N : ℕ} (nuclei : List (ℝ × Space)) (x : Fin N → Space) : ℝ :=
  ∑ i, ((∑ j ∈ Finset.Iio i, 1 / ‖x i - x j‖) - (nuclei.map fun n => n.1 / ‖x i - n.2‖).sum)

noncomputable def kinetic {N : ℕ} (ψ : (Fin N → Space) → ℝ) (x : Fin N → Space) : ℝ :=
  ∑ i, ∑ k, fderiv ℝ ψ x (Pi.single i (EuclideanSpace.single k 1)) ^ 2 / 2

/-- Every state of `N` electrons, of which the first `up` have spin up, has energy at least `E`. -/
def EnergyAtLeast (N up : ℕ) (nuclei : List (ℝ × Space)) (E : ℝ) : Prop :=
  ∀ ψ : (Fin N → Space) → ℝ, ContDiff ℝ (⊤ : ℕ∞) ψ → HasCompactSupport ψ →
    (∀ i j : Fin N, i ≠ j → (i.val < up ↔ j.val < up) → ∀ x, ψ (x ∘ Equiv.swap i j) = -ψ x) →
    E * ∫ x, ψ x ^ 2 ≤ ∫ x, (kinetic ψ x + potential nuclei x * ψ x ^ 2)

/-- The Coulomb repulsion of the nuclei, with each pair counted once. -/
noncomputable def nuclearRepulsion : List (ℝ × Space) → ℝ
  | [] => 0
  | n :: rest => (rest.map fun m => n.1 * m.1 / ‖n.2 - m.2‖).sum + nuclearRepulsion rest

/-- The electrons' energy plus the nuclei's repulsion is at least `E` in every state. -/
def TotalEnergyAtLeast (N up : ℕ) (nuclei : List (ℝ × Space)) (E : ℝ) : Prop :=
  EnergyAtLeast N up nuclei (E - nuclearRepulsion nuclei)

/-- The nuclei at each geometry of the scan. -/
noncomputable def geometries : Fin 4 → List (ℝ × Space) :=
  ![
    -- 0 degrees
    [(8, !₂[0, 1.3723, 0]), (1, !₂[0, 1.6879, 1.7899]), (8, !₂[0, -1.3723, 0]),
      (1, !₂[0, -1.6879, 1.7899])],
    -- 60 degrees
    [(8, !₂[0, 1.3723, 0]), (1, !₂[0.8949, 1.6879, 1.5501]), (8, !₂[0, -1.3723, 0]),
      (1, !₂[-0.8949, -1.6879, 1.5501])],
    -- 120 degrees
    [(8, !₂[0, 1.3723, 0]), (1, !₂[1.5501, 1.6879, 0.8949]), (8, !₂[0, -1.3723, 0]),
      (1, !₂[-1.5501, -1.6879, 0.8949])],
    -- 180 degrees
    [(8, !₂[0, 1.3723, 0]), (1, !₂[1.7899, 1.6879, 0]), (8, !₂[0, -1.3723, 0]),
      (1, !₂[-1.7899, -1.6879, 0])]]

def Claim (bound : ℝ) : Prop :=
  ∃ e : Fin 4 → ℝ, (∀ k, TotalEnergyAtLeast 18 9 (geometries k) (e k)) ∧ bound ≤ (∑ k, e k) / 4
```

## Numerical facts

These assertions were checked in ball arithmetic. The proof assumes them, as the proposition `Facts` about exact real numbers, with their definitions in the namespace `Numerics`. A body of `...` stands for an array in the certificate.

```python
# Sizes. mp, M1, M: nested parts of the basis. K: bumps. NP, NE: orbitals. NV, NS, NJ: nested lists of Gaussians.
def mp() -> Nat: ...
def M1() -> Nat: ...
def M() -> Nat: ...
def K() -> Nat: ...
def NP() -> Nat: ...
def NE() -> Nat: ...
def NV() -> Nat: ...
def NS() -> Nat: ...
def NJ() -> Nat: ...
def NR() -> Nat: ...
def NC() -> Nat: ...
def NH() -> Nat: ...
def NZ() -> Nat: ...
def NG() -> Nat: ...
def tau() -> Real: ...
def kS() -> Real: ...
def th() -> Real: ...
def lam0() -> Real: ...
def B(g: Nat) -> Nat: ...
def nodes(g: Nat) -> Nat: ...
def ng(x: Nat) -> Nat: ...
def fn(x: Nat, p: Nat) -> Nat: ...
def fid(g: Nat, d: Nat, s: Nat, a: Nat) -> Nat: ...
def jid(g: Nat, d: Nat, j: Nat) -> Nat: ...
def scale(g: Nat, k: Nat) -> Nat: ...
def site(g: Nat, k: Nat, d: Nat) -> Nat: ...
def wi(s: Nat, i: Nat) -> Nat: ...
def par(i: Nat) -> Nat: ...
def nq(g: Nat, k: Nat) -> Nat: ...
def ro(g: Nat, k: Nat) -> Nat: ...
def rk(g: Nat, n: Nat) -> Nat: ...
def cn1(g: Nat, l: Nat, i: Nat) -> Nat: ...
def cn2(g: Nat, l: Nat, i: Nat, c: Nat) -> Nat: ...
def col(g: Nat, l: Nat, i: Nat, c: Nat) -> Nat: ...
def lst(g: Nat, l: Nat, i: Nat, c: Nat, n: Nat) -> Nat: ...
def pc(g: Nat, l: Nat, j: Nat) -> Nat: ...
def pn(g: Nat, l: Nat, j: Nat) -> Nat: ...
def bl(g: Nat, s: Nat, c: Nat, d: Nat) -> Nat: ...
def bh(g: Nat, s: Nat, c: Nat, d: Nat) -> Nat: ...
def tree(g: Nat, c: Nat, i: Nat) -> Nat: ...
def slot(g: Nat, d: Nat, s: Nat, a: Nat, b: Nat) -> Nat: ...
def swp(g: Nat, d: Nat, s: Nat, a: Nat, b: Nat) -> Nat: ...
def key(x: Nat, n: Nat, i: Nat) -> Nat: ...
def hk(g: Nat, d: Nat, k: Nat) -> Nat: ...
def hkey(x: Nat, n: Nat, s: Nat) -> Nat: ...
def nu1(x: Nat) -> Nat: ...
def ga(x: Nat, i: Nat) -> Real: ...
def gu(x: Nat, i: Nat) -> Real: ...
def fa(x: Nat, p: Nat) -> Real: ...
def fc(x: Nat, p: Nat, n: Nat) -> Real: ...
def fz(x: Nat, p: Nat, n: Nat) -> Real: ...
def ja(g: Nat, j: Nat) -> Real: ...
def ju(g: Nat, j: Nat, d: Nat) -> Real: ...
def hs(m: Nat) -> Real: ...
def hw(m: Nat) -> Real: ...
def al(s: Nat) -> Real: ...
def lh(s: Nat) -> Real: ...
def kw(s: Nat) -> Real: ...
def cmax(s: Nat) -> Real: ...
def be(s: Nat) -> Real: ...
def cw(s: Nat) -> Real: ...
def nuw(a: Nat, j: Nat) -> Real: ...
def eH(a: Nat) -> Real: ...
def wq(g: Nat, s: Nat, i: Nat) -> Real: ...
def wt(g: Nat, k: Nat) -> Real: ...
def av(g: Nat, k: Nat) -> Real: ...
def la(g: Nat, k: Nat) -> Real: ...
def dp(g: Nat, k: Nat, m: Nat) -> Real: ...
def dq(g: Nat, k: Nat, m: Nat) -> Real: ...
def Cm(g: Nat, k: Nat, m: Nat, l: Nat) -> Real: ...
def kd(g: Nat, k: Nat, m: Nat, i: Nat) -> Real: ...
def U0(g: Nat, k: Nat, m: Nat, i: Nat) -> Real: ...
def E0(g: Nat, i: Nat, p: Nat) -> Real: ...
def tt(g: Nat, n: Nat) -> Real: ...
def kp(g: Nat) -> Real: ...
def pts(x: Nat, i: Nat) -> Real: ...
def vc(g: Nat, t: Nat, j: Nat) -> Real: ...
def tl(g: Nat, j: Nat) -> Real: ...
def A2(g: Nat, j: Nat) -> Real: ...
def rho(g: Nat, c: Nat) -> Real: ...
def bnd(g: Nat, t: Nat, c: Nat, e: Nat) -> Real: ...
def AP(g: Nat, c: Nat) -> Real: ...
def AQ(g: Nat, c: Nat) -> Real: ...
def Lam(g: Nat, c: Nat) -> Real: ...
def need(g: Nat, c: Nat) -> Real: ...
def bb(g: Nat, e: Nat) -> Real: ...
def low(g: Nat) -> Real: ...
def Li(g: Nat, e: Nat, l: Nat, a: Nat) -> Real: ...
def L1(g: Nat, e: Nat, a: Nat, j: Nat) -> Real: ...
def Mm(g: Nat, e: Nat, i: Nat, j: Nat) -> Real: ...
def Ms(g: Nat, e: Nat, i: Nat, j: Nat) -> Real: ...
def zeta(g: Nat, e: Nat, i: Nat, a: Nat) -> Real: ...
assert 0 < NV() and NV() <= NS() and NJ() == NS() + K() + K() and mp() <= 70 and mp() <= M1() and M1() <= M() and NP() == 10 and NP() <= NE() and NR() == NC() * 64 and 0 < NH() and 0 < NG() and 0 < tau() and 0 < kS() and 0 < th() and 0 <= lam0() and lam0() <= th() * kS() and tau() + 64 * eH(0) + 8 * eH(1) <= 1 / 2 and 0 <= eH(0) and 0 <= eH(1)
def ax(g: Nat, d: Nat) -> Nat:
    return 1 if d == 1 else 3 * g + d
def sg(e: Nat) -> Real:
    return 1 if e == 0 else -1
def sd(d: Nat) -> Real:
    return -1 if d < 2 else 1
def dl(i: Nat, j: Nat) -> Real:
    return real(1) if i == j else 0
def gs(a: Real, z: Real, x: Real) -> Real:
    return exp(-(a * (x - z) ** 2))
@table(12,246)
def gz(x: Nat, i: Nat) -> Real:
    return gu(x,i) / 10000
def jz(g: Nat, j: Nat, d: Nat) -> Real:
    return ju(g,j,d) / 10000
def hx(g: Nat) -> Nat:
    return 0 if g == 0 else 8949 if g == 1 else 15501 if g == 2 else 17899
def atom(g: Nat, a: Nat, d: Nat) -> Nat:
    return (13723 if d == 1 else 0) if a == 0 else hx(g) if d == 0 else 16879 if d == 1 else hx(3 - g)
assert all(0 < fa(ax(g,d),fid(g,d,s,a)) for g in range(4) for d in range(3) for s in range(2) for a in range(M()))
assert all(fa(ax(g,d),fid(g,d,1,a)) == fa(ax(g,d),fid(g,d,0,a)) and fn(ax(g,d),fid(g,d,1,a)) == fn(ax(g,d),fid(g,d,0,a)) and all(fc(ax(g,d),fid(g,d,1,a),n) == fc(ax(g,d),fid(g,d,0,a),n) and fz(ax(g,d),fid(g,d,1,a),n) == sd(d) * fz(ax(g,d),fid(g,d,0,a),n) for n in range(fn(ax(g,d),fid(g,d,0,a)))) for g in range(4) for d in range(3) for a in range(M()))
assert all(0 <= ja(g,j) and all(ga(ax(g,d),jid(g,d,j)) == ja(g,j) and gu(ax(g,d),jid(g,d,j)) == ju(g,j,d) for d in range(3)) for g in range(4) for j in range(NJ() + NJ()))
assert all(ja(g,NJ() + j) == ja(g,j) and all(ju(g,NJ() + j,d) == sd(d) * ju(g,j,d) for d in range(3)) for g in range(4) for j in range(NJ()))
assert all(scale(g,k) < 6 and 0 < wt(g,k) and wt(g,k) <= cmax(scale(g,k)) and ja(g,NS() + k) == al(scale(g,k)) and ja(g,NS() + K() + k) == 2 * ja(g,NS() + k) and all(ju(g,NS() + k,d) == (site(g,k,d) - 99.5) * lh(scale(g,k)) and ju(g,NS() + K() + k,d) == ju(g,NS() + k,d) for d in range(3)) for g in range(4) for k in range(K()))
def sit(g: Nat, k: Nat, t: Nat, d: Nat) -> Nat:
    return 199 - site(g,k,d) if t == 1 and d < 2 else site(g,k,d)
assert all(site(g,k // 2,0) <= 199 and site(g,k // 2,1) <= 199 and (k == l or scale(g,k // 2) != scale(g,l // 2) or sit(g,k // 2,k % 2,0) != sit(g,l // 2,l % 2,0) or sit(g,k // 2,k % 2,1) != sit(g,l // 2,l % 2,1) or sit(g,k // 2,k % 2,2) != sit(g,l // 2,l % 2,2)) for g in range(4) for k in range(K() * 2) for l in range(K() * 2))
assert all(ja(g,j) == ja(0,j) and 0 <= nuw(a,j) and (nuw(a,j) == 0 or ja(g,j) == 0 or all(ju(g,j,d) == atom(g,a,d) for d in range(3))) for g in range(4) for a in range(2) for j in range(NS()))

# One-dimensional inequalities: Gaussian sums above and below 1/r, and above the resolvent.
def thet(b: Real) -> Real:
    return sqrt(pi / b) * (2 / (1 - exp(-(pi ** 2 / b))) - 1)
assert all(0 < al(s) and 0 < lh(s) and 0 <= cmax(s) and 0 <= kw(s) and cmax(s) * thet(2 * al(s) * (lh(s) / 10000) ** 2) ** 3 <= kw(s) for s in range(6))
assert all(0 < be(s) and 0 <= cw(s) and all(wi(s,i) < NS() and all(0 < ja(g,wi(s,i)) and ja(g,wi(s,i)) < be(s) for g in range(4)) for i in range(4)) for s in range(8))
@table(NG() + 1)
def q1(i: Nat) -> Real:
    return (exp(21 * i / NG()) - 1) / 4
@table(NG() + 1)
def q2(i: Nat) -> Real:
    return exp(21 * i / NG()) / 1000000
def q3(i: Nat) -> Real:
    return abs(exp(14 * i / NG()) - 1) / 500
def ker(u: Real) -> Real:
    return sum(kw(s) * exp(-(al(s) / 2 * u)) for s in range(6)) + sum(cw(s) * exp(-(be(s) / 2 * u)) for s in range(8))
assert all(0 <= hw(m) and 0 <= hs(m) for m in range(NH())) and hs(0) == 0 and 1 / (tau() * q1(NG()) + kS()) <= hw(0) and all(1 / (tau() * q1(i) + kS()) <= sum(hw(m) * exp(-(hs(m) * q1(i + 1))) for m in range(NH())) for i in range(NG()))
assert ja(0,0) == 0 and all(q2(0) <= eH(a) and 1 / q2(NG()) <= nuw(a,0) and all(1 / q2(i) <= sum(nuw(a,j) * exp(-(ja(0,j) * q2(i + 1) ** 2)) for j in range(NS())) + eH(a) / q2(i + 1) ** 2 for i in range(NG())) for a in range(2))
assert ker(q3(NG()) ** 2) <= 0.000000001 and all(ker(q3(i) ** 2) <= 1 / q3(i + 1) for i in range(NG()))

# One-dimensional integrals of products of a Gaussian and a basis factor.
@table(12,246,200)
def pa(x: Nat, i: Nat, p: Nat) -> Real:
    return ga(x,i) + fa(x,p)
def pcf(x: Nat, i: Nat, p: Nat, n: Nat) -> Real:
    return fc(x,p,n) * gs(ga(x,i) * fa(x,p) / pa(x,i,p),gz(x,i),fz(x,p,n))
def pzf(x: Nat, i: Nat, p: Nat, n: Nat) -> Real:
    return (ga(x,i) * gz(x,i) + fa(x,p) * fz(x,p,n)) / pa(x,i,p)
@table(12,246,74,5)
def pct(x: Nat, i: Nat, p: Nat, n: Nat) -> Real:
    return pcf(x,i,p,n)
@table(12,246,74,5)
def pzt(x: Nat, i: Nat, p: Nat, n: Nat) -> Real:
    return pzf(x,i,p,n)
def heat(x: Nat, i: Nat, p: Nat, j: Nat, q: Nat, m: Nat) -> Real:
    a = pa(x,i,p)
    b = pa(x,j,q)
    u = a * b
    v = a + b + 4 * hs(m) * u
    w = u / v
    return sqrt(pi / v) * sum(pct(x,i,p,n) * sum(pct(x,j,q,l) * gs(w,pzt(x,i,p,n),pzt(x,j,q,l)) for l in range(fn(x,q))) for n in range(fn(x,p)))
def tri(x: Nat, i: Nat, p: Nat, q: Nat) -> Real:
    a = pa(x,i,p)
    v = a + fa(x,q)
    w = a * fa(x,q) / v
    return sqrt(pi / v) * sum(pct(x,i,p,n) * sum(fc(x,q,l) * gs(w,pzt(x,i,p,n),fz(x,q,l)) for l in range(fn(x,q))) for n in range(fn(x,p)))
@table(12,90,137,5)
def pcu(x: Nat, i: Nat, p: Nat, n: Nat) -> Real:
    return pcf(x,i,p,n)
@table(12,90,137,5)
def pzu(x: Nat, i: Nat, p: Nat, n: Nat) -> Real:
    return pzf(x,i,p,n)
def tru(x: Nat, i: Nat, p: Nat, q: Nat) -> Real:
    a = pa(x,i,p)
    v = a + fa(x,q)
    w = a * fa(x,q) / v
    return sqrt(pi / v) * sum(pcu(x,i,p,n) * sum(fc(x,q,l) * gs(w,pzu(x,i,p,n),fz(x,q,l)) for l in range(fn(x,q))) for n in range(fn(x,p)))
def gs2(a: Real, z: Real, x: Real) -> Real:
    return 2 * a * ((2 * (a * (x - z) ** 2) - 1) * gs(a,z,x))
@table(12,200,200)
def o1(x: Nat, p: Nat, q: Nat) -> Real:
    a = fa(x,p)
    b = fa(x,q)
    return sum(fc(x,p,n) * fc(x,q,l) * (sqrt(pi / (a + b)) * gs(a * b / (a + b),fz(x,p,n),fz(x,q,l))) for n in range(fn(x,p)) for l in range(fn(x,q)))
@table(12,200,200)
def k1(x: Nat, p: Nat, q: Nat) -> Real:
    a = fa(x,p)
    b = fa(x,q)
    return sum(fc(x,p,n) * fc(x,q,l) * -(sqrt(pi / (a + b)) * gs2(a * b / (a + b),fz(x,p,n),fz(x,q,l))) for n in range(fn(x,p)) for l in range(fn(x,q)))
@table(4,67,185,171)
def TT0(g: Nat, p: Nat, q: Nat, i: Nat) -> Real:
    return tri(ax(g,0),i,p,q)
@table(74,200,246)
def TT1(p: Nat, q: Nat, i: Nat) -> Real:
    return tri(ax(0,1),i,p,q)
@table(4,41,102,145)
def TT2(g: Nat, p: Nat, q: Nat, i: Nat) -> Real:
    return tri(ax(g,2),i,p,q)
@table(4,127,185,63)
def TU0(g: Nat, p: Nat, q: Nat, i: Nat) -> Real:
    return tru(ax(g,0),i,p,q)
@table(137,200,90)
def TU1(p: Nat, q: Nat, i: Nat) -> Real:
    return tru(ax(0,1),i,p,q)
@table(4,102,102,45)
def TU2(g: Nat, p: Nat, q: Nat, i: Nat) -> Real:
    return tru(ax(g,2),i,p,q)
def o2(g: Nat, s: Nat, a: Nat, b: Nat, d: Nat) -> Real:
    return o1(ax(g,d),fid(g,d,0,a),fid(g,d,s,b))
def k2(g: Nat, s: Nat, a: Nat, b: Nat, d: Nat) -> Real:
    return k1(ax(g,d),fid(g,d,0,a),fid(g,d,s,b))
def o3(g: Nat, s: Nat, a: Nat, b: Nat) -> Real:
    return o2(g,s,a,b,0) * o2(g,s,a,b,1) * o2(g,s,a,b,2)
def s3(g: Nat, s: Nat, a: Nat, b: Nat) -> Real:
    return tau() * (k2(g,s,a,b,0) * o2(g,s,a,b,1) * o2(g,s,a,b,2) + o2(g,s,a,b,0) * k2(g,s,a,b,1) * o2(g,s,a,b,2) + o2(g,s,a,b,0) * o2(g,s,a,b,1) * k2(g,s,a,b,2)) + kS() * o3(g,s,a,b)
@table(4,2,M(),M())
def Om(g: Nat, e: Nat, a: Nat, b: Nat) -> Real:
    return 2 * (o3(g,0,a,b) + sg(e) * o3(g,1,a,b))
@table(4,2,M(),M())
def Sm(g: Nat, e: Nat, a: Nat, b: Nat) -> Real:
    return 2 * (s3(g,0,a,b) + sg(e) * s3(g,1,a,b))
@table(4,2,M(),M())
def SL(g: Nat, e: Nat, l: Nat, a: Nat) -> Real:
    return sum(Sm(g,e,a,b) * Li(g,e,l,b) for b in range(l + 1))
assert all(psd(M(), lambda i, j: dl(i,j) - sum(Li(g,e,i,a) * SL(g,e,j,a) for a in range(i + 1))) for g in range(4) for e in range(2))

# Exact Gram-Schmidt for the orbitals and for each bump's frame.
@table(4,NE(),mp())
def Eu(g: Nat, i: Nat, p: Nat) -> Real:
    return E0(g,i,p) - sum((sum(Eu(g,j,a) * sum(Om(g,par(i),a,b) * E0(g,i,b) for b in range(mp())) for a in range(mp())) / sum(Eu(g,j,a) * sum(Om(g,par(i),a,b) * Eu(g,j,b) for b in range(mp())) for a in range(mp())) if par(j) == par(i) else 0) * Eu(g,j,p) for j in range(i))
@table(4,NE())
def En(g: Nat, i: Nat) -> Real:
    return sum(Eu(g,i,a) * sum(Om(g,par(i),a,b) * Eu(g,i,b) for b in range(mp())) for a in range(mp()))
@table(4,NE(),mp())
def Ec(g: Nat, i: Nat, p: Nat) -> Real:
    return 1 / sqrt(En(g,i)) * Eu(g,i,p)
@table(4,K(),NP(),NP())
def Uu(g: Nat, k: Nat, m: Nat, i: Nat) -> Real:
    return U0(g,k,m,i) - sum(sum(Uu(g,k,l,a * 5 + b) * U0(g,k,m,a * 5 + b) for a in range(2) for b in range(5)) / sum(Uu(g,k,l,a * 5 + b) * Uu(g,k,l,a * 5 + b) for a in range(2) for b in range(5)) * Uu(g,k,l,i) for l in range(m))
@table(4,K(),NP())
def Un(g: Nat, k: Nat, m: Nat) -> Real:
    return sum(Uu(g,k,m,i) * Uu(g,k,m,i) for i in range(NP()))
@table(4,K(),NP(),NE())
def Ue(g: Nat, k: Nat, m: Nat, i: Nat) -> Real:
    return 1 / sqrt(Un(g,k,m)) * Uu(g,k,m,i) if i < NP() else 0
assert all(par(i) < 2 and 0 < En(g,i) for g in range(4) for i in range(NE())) and all(0 < Un(g,k,m) for g in range(4) for k in range(K()) for m in range(NP()))

# The many-body inequality of each bump.
assert all(psd(NP() + NP(), lambda i, j: ((dp(g,k,i) ** 2 if i == j else 0) if j < NP() else 2 * Cm(g,k,i,j - NP())) if i < NP() else 0 if j < NP() else (dq(g,k,i - NP()) ** 2 if i == j else 0) - 1) for g in range(4) for k in range(K()))
def t3(g: Nat, j: Nat, s: Nat, a: Nat, t: Nat, b: Nat) -> Real:
    return TT0(g,fid(g,0,s,a),fid(g,0,t,b),jid(g,0,j)) * TT1(fid(g,1,s,a),fid(g,1,t,b),jid(g,1,j)) * TT2(g,fid(g,2,s,a),fid(g,2,t,b),jid(g,2,j))
@table(4,2 * K(),NP(),2,mp())
def F1(g: Nat, k: Nat, i: Nat, t: Nat, b: Nat) -> Real:
    return sum(t3(g,NS() + k,t,b,0,a) * Ec(g,i,a) for a in range(mp())) + sg(par(i)) * sum(t3(g,NS() + k,t,b,1,a) * Ec(g,i,a) for a in range(mp()))
@table(4,2 * K(),NP(),NE())
def F2(g: Nat, k: Nat, i: Nat, j: Nat) -> Real:
    return sum(F1(g,k,i,0,b) * Ec(g,j,b) for b in range(mp())) + sg(par(j)) * sum(F1(g,k,i,1,b) * Ec(g,j,b) for b in range(mp()))
@table(4,K(),NP(),NE())
def FU(g: Nat, k: Nat, m: Nat, j: Nat) -> Real:
    return sum(Ue(g,k,m,i) * F2(g,k,i,j) for i in range(NP()))
def kap(g: Nat, k: Nat, m: Nat, i: Nat) -> Real:
    return kd(g,k,m,i - NP()) if m < nq(g,k) and NP() <= i else 0
def FP(g: Nat, k: Nat, m: Nat, i: Nat) -> Real:
    return la(g,k) * FU(g,k,m,i) if i < NP() else 0
@table(4,K(),NP(),NE())
def gam(g: Nat, k: Nat, m: Nat, i: Nat) -> Real:
    return FP(g,k,m,i) - kap(g,k,m,i)
@table(4,K(),NP(),NP())
def Sig(g: Nat, k: Nat, m: Nat, l: Nat) -> Real:
    return la(g,k) ** 2 * sum(Ue(g,k,m,i) * sum(F2(g,K() + k,i,j) * Ue(g,k,l,j) for j in range(NP())) for i in range(NP())) - la(g,k) * (sum(FU(g,k,m,i) * gam(g,k,l,i) for i in range(NE())) + sum(FU(g,k,l,i) * gam(g,k,m,i) for i in range(NE()))) + sum(gam(g,k,m,i) * gam(g,k,l,i) for i in range(NE()))
@table(4,K(),NP())
def cy(g: Nat, k: Nat, m: Nat) -> Real:
    return 2 * (dp(g,k,m) ** 2 + dq(g,k,m) ** 2 + dp(g,k,m) * dq(g,k,m) + Cm(g,k,m,m))
@table(4,K(),NP(),NP())
def cp(g: Nat, k: Nat, m: Nat, l: Nat) -> Real:
    return 2 * Cm(g,k,m,l) * Sig(g,k,m,l) - dl(m,l) * (2 * (dp(g,k,m) ** 2 + dq(g,k,m) ** 2 - dp(g,k,m) * dq(g,k,m)) * Sig(g,k,m,m))
@table(4,K(),NP(),NE())
def PU(g: Nat, k: Nat, m: Nat, j: Nat) -> Real:
    return sum(cp(g,k,m,l) * Ue(g,k,l,j) for l in range(NP()))
@table(4,NE(),NE())
def Ass(g: Nat, i: Nat, j: Nat) -> Real:
    return sum(wt(g,k) * sum(Ue(g,k,m,i) * PU(g,k,m,j) - cy(g,k,m) * (gam(g,k,m,i) * gam(g,k,m,j)) for m in range(NP())) for k in range(K()))
assert all(ro(g,0) == 0 and ro(g,K()) == NR() and all(nq(g,k) <= NP() and ro(g,k + 1) == ro(g,k) + (NP() + nq(g,k)) and all(rk(g,ro(g,k) + m) == k for m in range(NP() + nq(g,k))) for k in range(K())) for g in range(4))
def rm(g: Nat, n: Nat) -> Nat:
    return n - ro(g,rk(g,n))
def RC(g: Nat, k: Nat, m: Nat, i: Nat) -> Real:
    return Ue(g,k,m,i) if m < NP() else kap(g,k,m - NP(),i)
def Gam(g: Nat, k: Nat, m: Nat) -> Real:
    return wt(g,k) * (2 * la(g,k) + cy(g,k,m) * la(g,k) ** 2) if m < NP() else wt(g,k) / 2
def nu(g: Nat, k: Nat, m: Nat, i: Nat) -> Real:
    return wt(g,k) * (FP(g,k,m,i) - (1 + cy(g,k,m) * la(g,k)) * gam(g,k,m,i)) if m < NP() else -wt(g,k) * Ue(g,k,m - NP(),i)
@table(4,NR())
def Gr(g: Nat, n: Nat) -> Real:
    return Gam(g,rk(g,n),rm(g,n))
@table(4,NR(),NE())
def nr(g: Nat, n: Nat, i: Nat) -> Real:
    return 1 / Gr(g,n) * nu(g,rk(g,n),rm(g,n),i)
@table(4,2,NR())
def sw(g: Nat, w: Nat, n: Nat) -> Real:
    return sqrt(Gr(g,n) + (Gr(g,n) ** 2 / tt(g,n) if w == 0 else tt(g,n)))
@table(4,NR(),2,mp())
def RP(g: Nat, n: Nat, s: Nat, a: Nat) -> Real:
    return sum(RC(g,rk(g,n),rm(g,n),i) * (sg(s * par(i)) * Ec(g,i,a)) for i in range(NE()))
@table(4,NE(),NE())
def As2(g: Nat, i: Nat, j: Nat) -> Real:
    return Ass(g,i,j) + sum(Gr(g,n) * (nr(g,n,i) * nr(g,n,j)) for n in range(NR()))
assert all(rk(g,n) < K() and 0 < Gr(g,n) and 0 < tt(g,n) and all(abs(sw(g,w,n) / 512) <= 0.9999999 and all(abs(sw(g,w,n) * nr(g,n,i) / 1024) <= 0.9999999 for i in range(NE())) and all(abs(RP(g,n,w,a) / 1.5) <= 0.9999999 for a in range(mp())) for w in range(2)) for g in range(4) for n in range(NR()))

# The local potentials, and their enclosures on a tree of boxes.
def Wc(g: Nat, j: Nat) -> Real:
    return 8 * nuw(0,j) + nuw(1,j) - sum(cw(s) * sum(wq(g,s,i) * dl(wi(s,i),j) for i in range(4)) for s in range(8)) + (kS() - kp(g)) / 2 * dl(0,j)
@table(4,2,NJ())
def Wt(g: Nat, t: Nat, j: Nat) -> Real:
    return (Wc(g,j) if j < NS() else -wt(g,j - NS()) * av(g,j - NS()) if j < NS() + K() else wt(g,j - (NS() + K())) / 2) if t == 0 else 0 if j < NS() + K() else -wt(g,j - (NS() + K())) * la(g,j - (NS() + K())) / 2
def vx(g: Nat, t: Nat, j: Nat) -> Real:
    return vc(g,t,j) if j < NV() else 0
def tx(g: Nat, j: Nat) -> Real:
    return tl(g,j) if j < NS() else 0
def Ax(g: Nat, j: Nat) -> Real:
    return A2(g,j) if j < NS() else 0
def ec(g: Nat, t: Nat, c: Nat, j: Nat) -> Real:
    return Wt(g,0,j) - vx(g,0,j) - tx(g,j) if t == 0 else Wt(g,0,j) - vx(g,0,j) - tx(g,j) + Wt(g,1,j) - vx(g,2,j) if t == 1 else vx(g,0,j) + tx(g,j) - rho(g,c) * Ax(g,j) if t == 2 else vx(g,0,j) + tx(g,j) if t == 3 else tx(g,j)
def nid(g: Nat, l: Nat, d: Nat) -> Nat:
    return nu1(ax(g,d)) if l == 0 else ng(ax(g,d))
assert all(all(lst(g,l,i,c,n) < NJ() + NJ() and jid(g,0,lst(g,l,i,c,n)) == i and jid(g,1,lst(g,l,i,c,n)) == col(g,l,i,c) and pc(g,l,lst(g,l,i,c,n)) == c and pn(g,l,lst(g,l,i,c,n)) == n for i in range(nid(g,l,0)) for c in range(cn1(g,l,i)) for n in range(cn2(g,l,i,c))) and all(l == 0 and NS() <= j % NJ() or jid(g,0,j) < nid(g,l,0) and pc(g,l,j) < cn1(g,l,jid(g,0,j)) and pn(g,l,j) < cn2(g,l,jid(g,0,j),pc(g,l,j)) and lst(g,l,jid(g,0,j),pc(g,l,j),pn(g,l,j)) == j for j in range(NJ() + NJ())) for g in range(4) for l in range(2))
def xl(g: Nat, s: Nat, c: Nat, d: Nat) -> Real:
    return pts(ax(g,d),bl(g,s,c,d))
def xh(g: Nat, s: Nat, c: Nat, d: Nat) -> Real:
    return pts(ax(g,d),bh(g,s,c,d))
assert all(xl(g,0,c,d) < xh(g,0,c,d) and xl(g,1,c,d) == (-xh(g,0,c,d) if d < 2 else xl(g,0,c,d)) and xh(g,1,c,d) == (-xl(g,0,c,d) if d < 2 else xh(g,0,c,d)) for g in range(4) for c in range(nodes(g) + 1) for d in range(3))
assert all(tree(g,c,3) <= tree(g,c,4) and (tree(g,c,3) == c and tree(g,c,4) == c + 1 or tree(g,c,0) < c and tree(g,c,1) < c and tree(g,c,2) < 3 and tree(g,tree(g,c,0),3) == tree(g,c,3) and tree(g,tree(g,c,1),4) == tree(g,c,4) and tree(g,tree(g,c,0),4) == tree(g,tree(g,c,1),3) and xh(g,0,tree(g,c,0),tree(g,c,2)) == xl(g,0,tree(g,c,1),tree(g,c,2)) and all(xl(g,0,tree(g,c,0),d) == xl(g,0,c,d) and xh(g,0,tree(g,c,1),d) == xh(g,0,c,d) and (d == tree(g,c,2) or xh(g,0,tree(g,c,0),d) == xh(g,0,c,d) and xl(g,0,tree(g,c,1),d) == xl(g,0,c,d)) for d in range(3))) for g in range(4) for c in range(nodes(g) + 1))
assert all(B(g) <= nodes(g) and tree(g,nodes(g),3) == 0 and tree(g,nodes(g),4) == B(g) and all(1999 <= xh(g,0,nodes(g),d) for d in range(3)) and xl(g,0,nodes(g),0) == -xh(g,0,nodes(g),0) and xl(g,0,nodes(g),1) == 0 and xl(g,0,nodes(g),2) <= -1999 for g in range(4))
def gpt(l: Real, h: Real, n: Nat, i: Nat) -> Real:
    return l + (h - l) / n * i
def ym(a: Real, z: Real, l: Real, h: Real) -> Real:
    return a * max(0, max(l - z, z - h)) ** 2
def cv(y: Real) -> Real:
    return max(exp(-y) * (1 - 2 * y), (2 * max(y, 1.5) - 1) * exp(-max(y, 1.5)))
def sam(v: Nat, n: Nat, e: Nat, d: Nat, a: Real, z: Real, l: Real, h: Real, i: Nat) -> Real:
    return gs(a,z,gpt(l,h,v,i)) if e == 3 else 2 * a * cv(ym(a,z,gpt(l,h,n,i),gpt(l,h,n,i + 1))) if e == d else exp(-ym(a,z,gpt(l,h,n,i),gpt(l,h,n,i + 1)))
def sv(t: Nat) -> Nat:
    return 6 if t < 2 else 8
def sn(t: Nat) -> Nat:
    return 3 if t < 2 else 4
def lg(t: Nat) -> Nat:
    return 1 if t < 2 else 0
def sz(t: Nat, e: Nat) -> Nat:
    return sv(t) + 1 if e == 3 else sn(t)
def sa(g: Nat, t: Nat, c: Nat, e: Nat, d: Nat, i: Nat, u: Nat) -> Real:
    return sam(sv(t),sn(t),e,d,ga(ax(g,d),i),gz(ax(g,d),i),xl(g,0,c,d),xh(g,0,c,d),u)
def out(g: Nat, t: Nat, c: Nat, e: Nat, v: Real) -> Nat:
    return 0 if v <= bnd(g,t,c,e) and (e < 3 or -v <= bnd(g,t,c,4)) else 1
def viol(g: Nat, t: Nat, c: Nat, e: Nat) -> Nat:
    l = lg(t)
    s = sz(t,e)
    @table(NS() if l == 0 else NJ())
    def w(j: Nat) -> Real:
        return ec(g,t,c,j) if e == 3 else abs(ec(g,t,c,j))
    @table(s,nid(g,l,0))
    def x0(u: Nat, i: Nat) -> Real:
        return sa(g,t,c,e,0,i,u)
    @table(s,nid(g,l,1))
    def x1(u: Nat, i: Nat) -> Real:
        return sa(g,t,c,e,1,i,u)
    @table(s,nid(g,l,2))
    def x2(u: Nat, i: Nat) -> Real:
        return sa(g,t,c,e,2,i,u)
    def plane(z: Nat) -> Nat:
        @table(nid(g,l,0),4 if l == 0 else 18)
        def y1(i: Nat, k: Nat) -> Real:
            return sum(x2(z,jid(g,2,lst(g,l,i,k,n))) * w(lst(g,l,i,k,n) % NJ()) for n in range(cn2(g,l,i,k)))
        def line(y: Nat) -> Nat:
            @table(nid(g,l,0))
            def y2(i: Nat) -> Real:
                return sum(x1(y,col(g,l,i,k)) * y1(i,k) for k in range(cn1(g,l,i)))
            return sum(out(g,t,c,e,sum(x0(x,i) * y2(i) for i in range(nid(g,l,0)))) for x in range(s))
        return sum(line(y) for y in range(s))
    return sum(plane(z) for z in range(s))
assert all(viol(g,t,c,e) == 0 for g in range(4) for c in range(B(g)) for t in range(5) for e in range(4))
def wd(g: Nat, c: Nat, d: Nat) -> Real:
    return xh(g,0,c,d) - xl(g,0,c,d)
def vol(g: Nat, c: Nat) -> Real:
    return wd(g,c,0) * wd(g,c,1) * wd(g,c,2)
def eb(g: Nat, t: Nat, c: Nat, s: Nat) -> Real:
    return bnd(g,t,c,3 + s) + sum(bnd(g,t,c,d) * (wd(g,c,d) / sv(t)) ** 2 / 8 for d in range(3)) if c < B(g) else sum(sg(s) * ec(g,t,c,j % NJ()) if ja(g,j) == 0 else abs(sg(s) * ec(g,t,c,j % NJ())) * exp(-(ja(g,j) * max(0, 1999 - sqrt(jz(g,j,0) ** 2 + jz(g,j,1) ** 2 + jz(g,j,2) ** 2)) ** 2)) for j in range(NJ() + NJ()))
def ea(g: Nat, t: Nat, c: Nat) -> Real:
    return max(eb(g,t,c,0), eb(g,t,c,1)) + max(eb(g,4,c,0), eb(g,4,c,1))
assert all(0 < rho(g,c) and rho(g,c) < 1 and 0 <= need(g,c) and 0 < AP(g,c) and 0 < AQ(g,c) and eb(g,0,c,0) + eb(g,2,c,0) <= 0 and eb(g,0,c,0) + eb(g,3,c,0) <= (1 - rho(g,c)) * need(g,c) and need(g,c) + ea(g,0,c) ** 2 / AQ(g,c) + ea(g,1,c) ** 2 / AP(g,c) <= Lam(g,c) + lam0() for g in range(4) for c in range(B(g) + 1))
assert all(Lam(g,B(g)) == 0 and all(0 <= A2(g,j) for j in range(NS())) and all(vc(g,1,j) == dl(0,j) for j in range(NV())) and all(0 < Lam(g,c) and all(wd(g,c,d) ** 2 <= 9.86 * (th() * tau() / Lam(g,c)) for d in range(3)) for c in range(B(g))) for g in range(4))
def W3(g: Nat, t: Nat, s: Nat, a: Nat, b: Nat) -> Real:
    p = fid(g,2,0,a)
    q = fid(g,2,s,b)
    u = fid(g,1,0,a)
    v = fid(g,1,s,b)
    return sum(TT0(g,fid(g,0,0,a),fid(g,0,s,b),i) * sum(TT1(u,v,col(g,1,i,k)) * sum(TT2(g,p,q,jid(g,2,lst(g,1,i,k,n))) * Wt(g,t,lst(g,1,i,k,n) % NJ()) for n in range(cn2(g,1,i,k))) for k in range(cn1(g,1,i))) for i in range(nid(g,1,0)))
@table(4,2,M1(),M())
def W4(g: Nat, s: Nat, a: Nat, b: Nat) -> Real:
    return W3(g,0,s,a,b)
@table(4,2,mp(),M())
def W5(g: Nat, s: Nat, a: Nat, b: Nat) -> Real:
    return W3(g,1,s,a,b)
def u3(g: Nat, j: Nat, s: Nat, a: Nat, b: Nat) -> Real:
    return TU0(g,fid(g,0,0,a),fid(g,0,s,b),jid(g,0,j)) * TU1(fid(g,1,0,a),fid(g,1,s,b),jid(g,1,j)) * TU2(g,fid(g,2,0,a),fid(g,2,s,b),jid(g,2,j))
@table(4,2,M(),M())
def W6(g: Nat, s: Nat, a: Nat, b: Nat) -> Real:
    return sum(A2(g,j) * (u3(g,j,s,a,b) + u3(g,NJ() + j,s,a,b)) for j in range(NS()))
@table(4,2,M1(),M())
def Wm(g: Nat, e: Nat, a: Nat, b: Nat) -> Real:
    return 2 * (W4(g,0,a,b) + sg(e) * W4(g,1,a,b))
@table(4,2,mp(),M())
def Dm(g: Nat, e: Nat, a: Nat, b: Nat) -> Real:
    return 2 * (W5(g,0,a,b) + sg(e) * W5(g,1,a,b))
@table(4,2,M(),M())
def Am(g: Nat, e: Nat, a: Nat, b: Nat) -> Real:
    return 2 * (W6(g,0,a,b) + sg(e) * W6(g,1,a,b))
@table(12,200,177)
def cuf(x: Nat, p: Nat, i: Nat) -> Real:
    return sqrt(pi / fa(x,p)) / 2 * sum(fc(x,p,n) * erf(sqrt(fa(x,p)) * (pts(x,i) - fz(x,p,n))) for n in range(fn(x,p)))
def cu2(x: Nat, p: Nat, q: Nat, i: Nat) -> Real:
    a = fa(x,p)
    b = fa(x,q)
    return sum(fc(x,p,n) * fc(x,q,l) * (gs(a * b / (a + b),fz(x,p,n),fz(x,q,l)) * (sqrt(pi / (a + b)) / 2 * erf(sqrt(a + b) * (pts(x,i) - (a * fz(x,p,n) + b * fz(x,q,l)) / (a + b))))) for n in range(fn(x,p)) for l in range(fn(x,q)))
@table(4,67,67,136)
def CU0(g: Nat, p: Nat, q: Nat, i: Nat) -> Real:
    return cu2(ax(g,0),p,q,i)
@table(74,74,177)
def CU1(p: Nat, q: Nat, i: Nat) -> Real:
    return cu2(ax(0,1),p,q,i)
@table(4,41,41,100)
def CU2(g: Nat, p: Nat, q: Nat, i: Nat) -> Real:
    return cu2(ax(g,2),p,q,i)
def bo(g: Nat, c: Nat, s: Nat, a: Nat, t: Nat, b: Nat) -> Real:
    return (CU0(g,fid(g,0,s,a),fid(g,0,t,b),bh(g,0,c,0)) - CU0(g,fid(g,0,s,a),fid(g,0,t,b),bl(g,0,c,0))) * (CU1(fid(g,1,s,a),fid(g,1,t,b),bh(g,0,c,1)) - CU1(fid(g,1,s,a),fid(g,1,t,b),bl(g,0,c,1))) * (CU2(g,fid(g,2,s,a),fid(g,2,t,b),bh(g,0,c,2)) - CU2(g,fid(g,2,s,a),fid(g,2,t,b),bl(g,0,c,2)))
@table(4,2,1330)
def dA(g: Nat, w: Nat, c: Nat) -> Real:
    return AQ(g,c) - AQ(g,B(g)) if w == 0 else AP(g,c) - AP(g,B(g))
@table(4,2,2,M1(),2,M1())
def bo2(g: Nat, w: Nat, s: Nat, a: Nat, t: Nat, b: Nat) -> Real:
    return 0 if a < b else sum(dA(g,w,c) * bo(g,c,s,a,t,b) for c in range(B(g)))
def bo3(g: Nat, w: Nat, s: Nat, a: Nat, t: Nat, b: Nat) -> Real:
    return bo2(g,w,t,b,s,a) if a < b else bo2(g,w,s,a,t,b)
@table(4,2,2,M1(),M1())
def Bm(g: Nat, e: Nat, w: Nat, a: Nat, b: Nat) -> Real:
    return (AQ(g,B(g)) if w == 0 else AP(g,B(g))) * Om(g,e,a,b) + 2 * (bo3(g,w,0,a,0,b) + sg(e) * bo3(g,w,0,a,1,b) + sg(e) * (bo3(g,w,1,a,0,b) + sg(e) * bo3(g,w,1,a,1,b)))

# The nonlocal operator in fixed-point arithmetic. The number x stands for x / 2^56 - 1, and Lean bounds the rounding.
def bs(y: Real, l: Nat, k: Nat) -> Nat:
    return l if k == 0 else bs(y, l if y < l + 2 ** (k - 1) else l + 2 ** (k - 1), k - 1)
def qz(v: Real) -> Nat:
    return bs((v + 1) * 72057594037927936 + 1 / 3, 0, 57)
def mh(x: Nat, y: Nat) -> Nat:
    return (x // 268435456) * (y // 268435456)
def mm(x: Nat, y: Nat) -> Nat:
    return (x // 268435456) * (y % 268435456) + (x % 268435456) * (y // 268435456) + (x % 268435456) * (y % 268435456) // 268435456
def mq(x: Nat, y: Nat) -> Nat:
    return mh(x,y) + mm(x,y) // 268435456 + 144115188075855872 - (x + y)
def ts(x: Nat, p: Nat, q: Nat, n: Nat, s: Nat) -> Real:
    return (0.75 if x == 1 else 1) * tri(x,hkey(x,n,s),p,q)
assert all(hkey(ax(g,d),hk(g,d,k),s) == jid(g,d,s * NJ() + (NS() + k)) for g in range(4) for k in range(K()) for d in range(3) for s in range(2))
def qc(v: Real) -> Nat:
    return qz(v) if abs(v) <= 0.9999999 else 0
@table(4,50,185,55)
def TQ0(g: Nat, n: Nat, q: Nat, p: Nat) -> Nat:
    return qc(ts(ax(g,0),p,q,n,0))
@table(50,200,63)
def TQ1(n: Nat, q: Nat, p: Nat) -> Nat:
    return qc(ts(ax(0,1),p,q,n,0))
@table(4,50,102,41)
def TQ2(g: Nat, n: Nat, q: Nat, p: Nat) -> Nat:
    return qc(ts(ax(g,2),p,q,n,0))
def tq(g: Nat, d: Nat, k: Nat, s: Nat, a: Nat, t: Nat, b: Nat) -> Nat:
    return TQ0(g,hk(g,0,k),fid(g,0,t,b),fid(g,0,s,a)) if d == 0 else TQ1(hk(g,1,k),fid(g,1,t,b),fid(g,1,s,a)) if d == 1 else TQ2(g,hk(g,2,k),fid(g,2,t,b),fid(g,2,s,a))
assert all(sum(0 if 0 < tq(g,d,k,s,a,t,b) else 1 for d in range(3) for t in range(2) for b in range(M()) for s in range(2) for a in range(mp())) == 0 for g in range(4) for k in range(K()))
def CQ(g: Nat, n: Nat, s: Nat, a: Nat) -> Nat:
    return qz(RP(g,n,s,a) / 1.5)
def tq2(g: Nat, d: Nat, n: Nat, s: Nat, a: Nat, t: Nat, b: Nat) -> Nat:
    return TQ0(g,n,fid(g,0,t,b),fid(g,0,s,a)) if d == 0 else TQ1(n,fid(g,1,t,b),fid(g,1,s,a)) if d == 1 else TQ2(g,n,fid(g,2,t,b),fid(g,2,s,a))
def ti(g: Nat, d: Nat, n: Nat, t: Nat) -> Nat:
    return n * 24 + d * 8 + g * 2 + t
@table(50 * 24,M(),mp() * 2)
def TE(q: Nat, b: Nat, p: Nat) -> Nat:
    return tq2(q // 2 % 4,q // 8 % 3,q // 24,p % 2,p // 2,q % 2,b)
@table(NR() * 8,mp())
def CF(q: Nat, a: Nat) -> Nat:
    return CQ(q // 2 % 4,q // 8,q % 2,a)
def Zs(g: Nat, n: Nat, t: Nat, b: Nat) -> Nat:
    k = rk(g,n)
    x = ti(g,0,hk(g,0,k),t)
    y = ti(g,1,hk(g,1,k),t)
    z = ti(g,2,hk(g,2,k),t)
    o = n * 8 + g * 2
    return sum(mq(mq(TE(x,b,a * 2 + s),TE(y,b,a * 2 + s)),mq(TE(z,b,a * 2 + s),CF(o + s,a))) for s in range(2) for a in range(mp()))
def zf(x: Nat) -> Nat:
    return 72057594037927936 + x - 144115188075855872 * mp()
@table(4,NR(),2,M())
def Zr(g: Nat, n: Nat, t: Nat, b: Nat) -> Nat:
    return zf(Zs(g,n,t,b))
assert all(36100000000000000 < Zr(g,n,t,b) and Zr(g,n,t,b) < 108000000000000000 for g in range(4) for n in range(NR()) for t in range(2) for b in range(M()))
@table(4,2,NR())
def SQ(g: Nat, w: Nat, n: Nat) -> Nat:
    return qz(sw(g,w,n) / 512)
def XQ(g: Nat, e: Nat, w: Nat, c: Nat, j: Nat, l: Nat) -> Nat:
    n = c * 64 + l
    return mq(Zr(g,n,0,j) + Zr(g,n,1,j) - 72057594037927936 if e == 0 else Zr(g,n,0,j) + 72057594037927936 - Zr(g,n,1,j), SQ(g,w,n)) if j < M() else qz(sw(g,w,n) * nr(g,n,j - M()) / 1024)
def xi(g: Nat, e: Nat, w: Nat, j: Nat) -> Nat:
    return j * 16 + g * 4 + e * 2 + w
@table((M() + NE()) * 16,NR())
def XF(q: Nat, n: Nat) -> Nat:
    return XQ(q // 4 % 4,q // 2 % 2,q % 2,0,q // 16,n)
@table(4,2,2,M() + NE())
def XS(g: Nat, e: Nat, w: Nat, j: Nat) -> Real:
    return sum(real(sum(XF(xi(g,e,w,j),c * 64 + l) for l in range(64))) for c in range(NC()))
def chunk(g: Nat, e: Nat, w: Nat, c: Nat, i: Nat, j: Nat) -> Real:
    p = xi(g,e,w,i)
    q = xi(g,e,w,j)
    o = c * 64
    return real(sum(mh(XF(p,o + l),XF(q,o + l)) for l in range(64))) * 268435456 + real(sum(mm(XF(p,o + l),XF(q,o + l)) for l in range(64)))
@table(4,2,2,M() + NE(),M() + NE())
def XG(g: Nat, e: Nat, w: Nat, i: Nat, j: Nat) -> Real:
    return 0 if i < j else sum(chunk(g,e,w,c,i,j) for c in range(NC())) / real(2) ** 64 - (XS(g,e,w,i) + XS(g,e,w,j)) / real(2) ** 36 + real(NC()) * 67108864
def XM(g: Nat, e: Nat, w: Nat, i: Nat, j: Nat) -> Real:
    return XG(g,e,w,j,i) if i < j else XG(g,e,w,i,j)
def err(n: Nat) -> Real:
    return real(NR()) * n / 1000000000000000

# Upper bounds on the resolvent, for the part of the state outside the basis.
def hy(x: Nat, m: Nat) -> Real:
    return hw(m) if x == 1 else 1
@table(4,49,2,55,55,NH())
def HS0(g: Nat, n: Nat, s: Nat, p: Nat, q: Nat, m: Nat) -> Real:
    return hy(ax(g,0),m) * heat(ax(g,0),hkey(ax(g,0),n,0),p,hkey(ax(g,0),n,s),q,m)
@table(39,2,63,63,NH())
def HS1(n: Nat, s: Nat, p: Nat, q: Nat, m: Nat) -> Real:
    return hy(ax(0,1),m) * heat(ax(0,1),hkey(ax(0,1),n,0),p,hkey(ax(0,1),n,s),q,m)
@table(4,50,2,41,41,NH())
def HS2(g: Nat, n: Nat, s: Nat, p: Nat, q: Nat, m: Nat) -> Real:
    return hy(ax(g,2),m) * heat(ax(g,2),hkey(ax(g,2),n,0),p,hkey(ax(g,2),n,s),q,m)
def gk(g: Nat, k: Nat, u: Nat, s: Nat, a: Nat, t: Nat, b: Nat) -> Real:
    n0 = hk(g,0,k)
    n1 = hk(g,1,k)
    n2 = hk(g,2,k)
    i0 = fid(g,0,s,a)
    i1 = fid(g,1,s,a)
    i2 = fid(g,2,s,a)
    j0 = fid(g,0,(t + u) % 2,b)
    j1 = fid(g,1,(t + u) % 2,b)
    j2 = fid(g,2,(t + u) % 2,b)
    return sum(HS0(g,n0,u,i0,j0,m) * HS1(n1,u,i1,j1,m) * HS2(g,n2,u,i2,j2,m) for m in range(NH()))
@table(4,NR(),2,mp())
def RS(g: Nat, n: Nat, s: Nat, a: Nat) -> Real:
    return sw(g,1,n) * RP(g,n,s,a)
@table(4,2,K())
def trk(g: Nat, u: Nat, k: Nat) -> Real:
    o = ro(g,k)
    return sum((2 - dl(a,b)) * sum(sum(RS(g,o + m,s,a) * RS(g,o + m,t,b) for m in range(NP() + nq(g,k))) * gk(g,k,u,s,a,t,b) for s in range(2) for t in range(2)) for a in range(mp()) for b in range(a + 1))
@table(4,2)
def tr1(g: Nat, u: Nat) -> Real:
    return sum(trk(g,u,k) for k in range(K()))
def eta(g: Nat, e: Nat) -> Real:
    return (tr1(g,0) + sg(e) * tr1(g,1)) / 2 - sum((sum(Li(g,e,l,a) * sum(XM(g,e,1,a,b) * Li(g,e,l,b) for b in range(l + 1)) for a in range(l + 1)) - err(l + 1) * sum(Li(g,e,l,a) ** 2 for a in range(l + 1))) / 1.00001 for l in range(M()))
assert all(0 < bb(g,e) and bb(g,e) + th() + show(eta(g,e)) <= 1 for g in range(4) for e in range(2))
assert all(swp(g,d,s,a,b) < 2 and key(ax(g,d),slot(g,d,s,a,b),swp(g,d,s,a,b)) == fid(g,d,0,a) and key(ax(g,d),slot(g,d,s,a,b),1 - swp(g,d,s,a,b)) == fid(g,d,s,b) for g in range(4) for d in range(3) for s in range(2) for a in range(M1()) for b in range(a + 1))
@table(4,1440,31,31,NH())
def HV0(g: Nat, n: Nat, i: Nat, j: Nat, m: Nat) -> Real:
    return hy(ax(g,0),m) * heat(ax(g,0),i,key(ax(g,0),n,0),j,key(ax(g,0),n,1),m)
@table(1633,48,48,NH())
def HV1(n: Nat, i: Nat, j: Nat, m: Nat) -> Real:
    return hy(ax(0,1),m) * heat(ax(0,1),i,key(ax(0,1),n,0),j,key(ax(0,1),n,1),m)
@table(4,861,24,24,NH())
def HV2(g: Nat, n: Nat, i: Nat, j: Nat, m: Nat) -> Real:
    return hy(ax(g,2),m) * heat(ax(g,2),i,key(ax(g,2),n,0),j,key(ax(g,2),n,1),m)
def js(g: Nat, d: Nat, s: Nat, a: Nat, b: Nat, i: Nat, j: Nat) -> Nat:
    return jid(g,d,i if swp(g,d,s,a,b) == 0 else j)
def vv(g: Nat, s: Nat, a: Nat, b: Nat, i: Nat, j: Nat) -> Real:
    n0 = slot(g,0,s,a,b)
    n1 = slot(g,1,s,a,b)
    n2 = slot(g,2,s,a,b)
    i0 = js(g,0,s,a,b,i,j)
    i1 = js(g,1,s,a,b,i,j)
    i2 = js(g,2,s,a,b,i,j)
    j0 = js(g,0,s,a,b,j,i)
    j1 = js(g,1,s,a,b,j,i)
    j2 = js(g,2,s,a,b,j,i)
    return sum(HV0(g,n0,i0,j0,m) * HV1(n1,i1,j1,m) * HV2(g,n2,i2,j2,m) for m in range(NH()))
@table(4,2,M1(),M1(),NV(),NV())
def vv2(g: Nat, s: Nat, a: Nat, b: Nat, i: Nat, j: Nat) -> Real:
    return 0 if a < b else vv(g,s,a,b,i,j) + vv(g,s,a,b,i,NJ() + j) + (vv(g,s,a,b,NJ() + i,j) + vv(g,s,a,b,NJ() + i,NJ() + j))
def cuv(x: Nat, i: Nat, p: Nat, j: Nat, m: Nat) -> Real:
    a = pa(x,i,p)
    v = sqrt(a / (1 + 4 * a * hs(m)))
    return sqrt(pi / a) / 2 * sum(pct(x,i,p,n) * erf(v * (pts(x,j) - pzt(x,i,p,n))) for n in range(fn(x,p)))
@table(4,136,41,31,NH())
def EV0(g: Nat, j: Nat, p: Nat, i: Nat, m: Nat) -> Real:
    return hy(ax(g,0),m) * cuv(ax(g,0),i,p,j,m)
@table(177,37,48,NH())
def EV1(j: Nat, p: Nat, i: Nat, m: Nat) -> Real:
    return hy(ax(0,1),m) * cuv(ax(0,1),i,p,j,m)
@table(4,100,41,24,NH())
def EV2(g: Nat, j: Nat, p: Nat, i: Nat, m: Nat) -> Real:
    return hy(ax(g,2),m) * cuv(ax(g,2),i,p,j,m)
def vb(g: Nat, s: Nat, c: Nat, a: Nat, j: Nat) -> Real:
    h0 = bh(g,s,c,0)
    h1 = bh(g,s,c,1)
    h2 = bh(g,s,c,2)
    l0 = bl(g,s,c,0)
    l1 = bl(g,s,c,1)
    l2 = bl(g,s,c,2)
    i0 = fid(g,0,0,a)
    i1 = fid(g,1,0,a)
    i2 = fid(g,2,0,a)
    j0 = jid(g,0,j)
    j1 = jid(g,1,j)
    j2 = jid(g,2,j)
    return sum((EV0(g,h0,i0,j0,m) - EV0(g,l0,i0,j0,m)) * (EV1(h1,i1,j1,m) - EV1(l1,i1,j1,m)) * (EV2(g,h2,i2,j2,m) - EV2(g,l2,i2,j2,m)) for m in range(NH()))
@table(4,2,1330,M1(),NV())
def vb2(g: Nat, s: Nat, c: Nat, a: Nat, j: Nat) -> Real:
    return vb(g,s,c,a,j) + vb(g,s,c,a,NJ() + j)
def psi(s: Real, u: Real) -> Real:
    return abs(u) / 2 if s == 0 else u / 2 * erf(sqrt(1 / (4 * s)) * u) + exp(-(1 / (4 * s) * u ** 2)) / (2 * sqrt(pi) * sqrt(1 / (4 * s)))
@table(4,136,136,NH())
def PS0(g: Nat, i: Nat, j: Nat, m: Nat) -> Real:
    return psi(hs(m),pts(ax(g,0),i) - pts(ax(g,0),j))
@table(177,177,NH())
def PS1(i: Nat, j: Nat, m: Nat) -> Real:
    return psi(hs(m),pts(ax(0,1),i) - pts(ax(0,1),j))
@table(4,100,100,NH())
def PS2(g: Nat, i: Nat, j: Nat, m: Nat) -> Real:
    return psi(hs(m),pts(ax(g,2),i) - pts(ax(g,2),j))
def cc(g: Nat, s: Nat, c: Nat, b: Nat) -> Real:
    h0 = bh(g,0,c,0)
    h1 = bh(g,0,c,1)
    h2 = bh(g,0,c,2)
    l0 = bl(g,0,c,0)
    l1 = bl(g,0,c,1)
    l2 = bl(g,0,c,2)
    i0 = bh(g,s,b,0)
    i1 = bh(g,s,b,1)
    i2 = bh(g,s,b,2)
    j0 = bl(g,s,b,0)
    j1 = bl(g,s,b,1)
    j2 = bl(g,s,b,2)
    return sum(hw(m) * ((PS0(g,h0,j0,m) - PS0(g,h0,i0,m) - (PS0(g,l0,j0,m) - PS0(g,l0,i0,m))) * (PS1(h1,j1,m) - PS1(h1,i1,m) - (PS1(l1,j1,m) - PS1(l1,i1,m))) * (PS2(g,h2,j2,m) - PS2(g,h2,i2,m) - (PS2(g,l2,j2,m) - PS2(g,l2,i2,m)))) for m in range(NH()))
@table(4,2,M1() * 3 + 1330,M1() * 3 + 1330)
def G0(g: Nat, s: Nat, n: Nat, l: Nat) -> Real:
    return 0 if n < l else sum(vc(g,n % 3,i) * sum(vc(g,l % 3,j) * vv2(g,s,n // 3,l // 3,i,j) for j in range(NV())) for i in range(NV())) if n < M1() * 3 else sum(vc(g,l % 3,j) * vb2(g,s,n - M1() * 3,l // 3,j) for j in range(NV())) if l < M1() * 3 else cc(g,s,n - M1() * 3,l - M1() * 3)
def R0(g: Nat, s: Nat, n: Nat, b: Nat) -> Real:
    return sum(vc(g,n % 3,j) * (t3(g,j,0,n // 3,s,b) + t3(g,NJ() + j,0,n // 3,s,b)) for j in range(NV())) if n < M1() * 3 else (cuf(ax(g,0),fid(g,0,s,b),bh(g,0,n - M1() * 3,0)) - cuf(ax(g,0),fid(g,0,s,b),bl(g,0,n - M1() * 3,0))) * (cuf(ax(g,1),fid(g,1,s,b),bh(g,0,n - M1() * 3,1)) - cuf(ax(g,1),fid(g,1,s,b),bl(g,0,n - M1() * 3,1))) * (cuf(ax(g,2),fid(g,2,s,b),bh(g,0,n - M1() * 3,2)) - cuf(ax(g,2),fid(g,2,s,b),bl(g,0,n - M1() * 3,2)))
@table(4,2,M1() * 3 + 1330,M())
def R2(g: Nat, e: Nat, n: Nat, b: Nat) -> Real:
    return R0(g,0,n,b) + sg(e) * R0(g,1,n,b)
@table(4,2,M1() * 3 + 1330,M())
def R3(g: Nat, e: Nat, n: Nat, l: Nat) -> Real:
    return sum(R2(g,e,n,b) * Li(g,e,l,b) for b in range(l + 1))
@table(4,2,M1() * 3 + 1330,M1() * 3 + 1330)
def G1(g: Nat, e: Nat, n: Nat, l: Nat) -> Real:
    return 0 if n < l else (G0(g,0,n,l) + sg(e) * G0(g,1,n,l)) / 2 - sum(R3(g,e,n,b) * R3(g,e,l,b) for b in range(M()))
def Gp(g: Nat, e: Nat, n: Nat, l: Nat) -> Real:
    return G1(g,e,l,n) if n < l else G1(g,e,n,l)

# The final quadratic form, in the basis coefficients, the overlaps with the orbitals and the box averages.
def Ee(g: Nat, e: Nat, i: Nat, a: Nat) -> Real:
    return Ec(g,i,a) if par(i) == e and a < mp() else 0
@table(4,2,M1(),M() + NE())
def Pm(g: Nat, e: Nat, a: Nat, j: Nat) -> Real:
    return sum(Ee(g,e,i,a) * dl(M() + i,j) for i in range(NP()))
@table(4,2,M1(),M() + NE())
def Qm(g: Nat, e: Nat, a: Nat, j: Nat) -> Real:
    return L1(g,e,a,j) - Pm(g,e,a,j)
@table(4,2,M(),M() + NE())
def Um(g: Nat, e: Nat, a: Nat, j: Nat) -> Real:
    return dl(a,j) - (L1(g,e,a,j) if a < M1() else 0)
@table(4,2,M1() * 3,M() + NE())
def Rm(g: Nat, e: Nat, n: Nat, j: Nat) -> Real:
    return 2 * L1(g,e,n // 3,j) if n % 3 == 0 else 2 * Pm(g,e,n // 3,j) if n % 3 == 2 else sum(Ee(g,e,i,n // 3) * Mm(g,e,i,j) for i in range(NE())) - sum(zeta(g,e,i,n // 3) * Ms(g,e,i,j) for i in range(NZ()))
@table(4,2,NE(),M())
def EO(g: Nat, e: Nat, i: Nat, b: Nat) -> Real:
    return sum(Ee(g,e,i,a) * Om(g,e,a,b) for a in range(M1()))
@table(4,2,NZ(),M())
def ZO(g: Nat, e: Nat, i: Nat, b: Nat) -> Real:
    return sum(zeta(g,e,i,a) * Om(g,e,a,b) for a in range(M1()))
@table(4,2,M() + NE(),M1())
def X1(g: Nat, e: Nat, j: Nat, a: Nat) -> Real:
    return sum(Wm(g,e,a,b) * (dl(b,j)+Um(g,e,b,j)) for b in range(M()))
def Y1(g: Nat, e: Nat, i: Nat, j: Nat) -> Real:
    return sum(L1(g,e,a,i) * X1(g,e,j,a) for a in range(M1()))
@table(4,2,M() + NE(),mp())
def X2(g: Nat, e: Nat, j: Nat, a: Nat) -> Real:
    return sum(Dm(g,e,a,b) * dl(b,j) for b in range(M()))
def Y2(g: Nat, e: Nat, i: Nat, j: Nat) -> Real:
    return sum(Pm(g,e,a,i) * X2(g,e,j,a) for a in range(mp()))
@table(4,2,M() + NE(),M())
def X3(g: Nat, e: Nat, j: Nat, a: Nat) -> Real:
    return sum(Am(g,e,a,b) * Um(g,e,b,j) for b in range(M()))
def Y3(g: Nat, e: Nat, i: Nat, j: Nat) -> Real:
    return sum(Um(g,e,a,i) * X3(g,e,j,a) for a in range(M()))
@table(4,2,M() + NE(),M1())
def X4(g: Nat, e: Nat, j: Nat, a: Nat) -> Real:
    return sum(Bm(g,e,0,a,b) * Qm(g,e,b,j) for b in range(M1()))
def Y4(g: Nat, e: Nat, i: Nat, j: Nat) -> Real:
    return sum(Qm(g,e,a,i) * X4(g,e,j,a) for a in range(M1()))
@table(4,2,M() + NE(),M1())
def X5(g: Nat, e: Nat, j: Nat, a: Nat) -> Real:
    return sum(Bm(g,e,1,a,b) * Pm(g,e,b,j) for b in range(M1()))
def Y5(g: Nat, e: Nat, i: Nat, j: Nat) -> Real:
    return sum(Pm(g,e,a,i) * X5(g,e,j,a) for a in range(M1()))
@table(4,2,M() + NE(),M1()*3)
def X6(g: Nat, e: Nat, j: Nat, a: Nat) -> Real:
    return sum(Gp(g,e,a,b) * Rm(g,e,b,j) for b in range(M1()*3))
def Y6(g: Nat, e: Nat, i: Nat, j: Nat) -> Real:
    return sum(Rm(g,e,a,i) * X6(g,e,j,a) for a in range(M1()*3))
@table(4,2,M() + NE(),NE())
def X7(g: Nat, e: Nat, j: Nat, a: Nat) -> Real:
    return sum(EO(g,e,a,b) * dl(b,j) for b in range(M()))
def Y7(g: Nat, e: Nat, i: Nat, j: Nat) -> Real:
    return sum(Mm(g,e,a,i) * X7(g,e,j,a) for a in range(NE()))
@table(4,2,M() + NE(),NZ())
def X8(g: Nat, e: Nat, j: Nat, a: Nat) -> Real:
    return sum(ZO(g,e,a,b) * dl(b,j) for b in range(M()))
def Y8(g: Nat, e: Nat, i: Nat, j: Nat) -> Real:
    return sum(Ms(g,e,a,i) * X8(g,e,j,a) for a in range(NZ()))
@table(4,2,M() + NE(),NE())
def X9(g: Nat, e: Nat, j: Nat, a: Nat) -> Real:
    return sum(As2(g,a,b) * dl(M()+b,j) for b in range(NE()))
def Y9(g: Nat, e: Nat, i: Nat, j: Nat) -> Real:
    return sum(dl(M()+a,i) * X9(g,e,j,a) for a in range(NE()))
def Top(g: Nat, e: Nat, i: Nat, j: Nat) -> Real:
    return ((Sm(g,e,i,j) if j < M() else 0) if i < M() else 0) - Y1(g,e,i,j) - 2 * Y2(g,e,i,j) - Y3(g,e,i,j) - Y4(g,e,i,j) - Y5(g,e,i,j) - 1 / bb(g,e) * Y6(g,e,i,j) - 2 * Y7(g,e,i,j) + 2 * Y8(g,e,i,j) + Y9(g,e,i,j) + 2 * sum(Mm(g,e,a,i) * dl(M() + a,j) for a in range(NE())) - sum(Ms(g,e,a,i) * Ms(g,e,a,j) for a in range(NZ())) - 1.0000002 * XM(g,e,0,i,j) - 40 * err(M() + NE()) * dl(i,j)
def Mid(g: Nat, e: Nat, c: Nat, j: Nat) -> Real:
    return sum(Gp(g,e,M1() * 3 + c,b) * Rm(g,e,b,j) for b in range(M1() * 3))
def Bot(g: Nat, e: Nat, c: Nat, b: Nat) -> Real:
    return dl(c,b) * (vol(g,c) / (2 * Lam(g,c))) - 1 / bb(g,e) * Gp(g,e,M1() * 3 + c,M1() * 3 + b)
assert all(psd(M() + NE() + B(g), lambda i, j: (Top(g,e,i,j) if j < M() + NE() else 0) if i < M() + NE() else -2 / bb(g,e) * Mid(g,e,i - (M() + NE()),j) if j < M() + NE() else Bot(g,e,i - (M() + NE()),j - (M() + NE()))) for g in range(4) for e in range(2))

# The bound at each geometry.
def wj(s: Nat, i: Nat) -> Nat:
    return wi(s,i) if i < 4 else NJ() + wi(s,i - 4)
def wv(g: Nat, s: Nat, i: Nat) -> Real:
    return wq(g,s,i) if i < 4 else wq(g,s,i - 4)
def wker(g: Nat, b: Real, i: Nat, j: Nat) -> Real:
    u = ja(g,i) * b / (b - ja(g,i))
    v = ja(g,j) * b / (b - ja(g,j))
    return sqrt(pi / (u + v)) ** 3 * (gs(u * v / (u + v),jz(g,i,0),jz(g,j,0)) * gs(u * v / (u + v),jz(g,i,1),jz(g,j,1)) * gs(u * v / (u + v),jz(g,i,2),jz(g,j,2))) * sqrt(pi / (b + b)) ** 3 / sqrt(pi / (u + b)) ** 3 / sqrt(pi / (v + b)) ** 3
def wcon(g: Nat, s: Nat) -> Real:
    return sum(wv(g,s,i) * wv(g,s,j) * wker(g,be(s),wj(s,i),wj(s,j)) for i in range(4 + 4) for j in range(4 + 4))
def az(g: Nat, a: Nat, d: Nat) -> Real:
    return atom(g,a,d) / 10000
def dis(g: Nat, s: Nat, a: Nat, t: Nat, b: Nat) -> Real:
    return sqrt(sum((sd(d) ** s * az(g,a,d) - sd(d) ** t * az(g,b,d)) ** 2 for d in range(3)))
def vnn(g: Nat) -> Real:
    return 8 / dis(g,0,0,0,1) + 64 / dis(g,0,0,1,0) + 8 / dis(g,0,0,1,1) + 8 / dis(g,0,1,1,0) + 1 / dis(g,0,1,1,1) + 8 / dis(g,1,0,1,1)
def elec(g: Nat) -> Real:
    return sum(-2 * sum(ZO(g,e,i,b) * zeta(g,e,i,b) for b in range(M1())) for e in range(2) for i in range(NZ())) - 18 * kp(g) - sum(wt(g,k) * av(g,k) ** 2 for k in range(K())) - sum(cw(s) * (18 + wcon(g,s)) for s in range(8)) / 2 - 0.000001
assert all(elec(g) <= 0 and low(g) <= show(elec(g) + vnn(g)) for g in range(4))
assert -157.3331 <= low(0) and -157.712 <= low(1) and -157.1698 <= low(2) and -157.2366 <= low(3)
```

The certificate's arrays, by value or by size: th = 0.28; lam0 = 0.03; M = 420; NR = 23040; NC = 360; NZ = 14; NJ = 3245; Li: 4 × 2 × 420 × 420; L1: 4 × 2 × 99 × 444; Mm: 4 × 2 × 24 × 444; Ms: 4 × 2 × 14 × 444; zeta: 4 × 2 × 14 × 99; bb: 4 × 2; wt: 4 × 1600; av: 4 × 1600; la: 4 × 1600; dp: 4 × 1600 × 10; dq: 4 × 1600 × 10; Cm: 4 × 1600 × 10 × 10; kd: 4 × 1600 × 10 × 14; U0: 4 × 1600 × 10 × 10; E0: 4 × 24 × 52; tt: 4 × 23040; kp = [0.24942140109832261, 0.2599435323158545, 0.223814237464822, 0.21526670853579113]; vc: 4 × 3 × 24; tl: 4 × 45; A2: 4 × 45; nq: 4 × 1600; ro: 4 × 1601; rk: 4 × 23040; scale: 4 × 1600; site: 4 × 1600 × 3; B = [1325, 1330, 1326, 1325]; rho: 4 × 1331; bnd: 4 × 5 × 1330 × 5; AQ: 4 × 1331; AP: 4 × 1331; Lam: 4 × 1331; need: 4 × 1331; low = [-157.333099999, -157.711999999, -157.16979999900002, -157.23659999900002]; tree: 4 × 2659 × 5; nodes = [2648, 2658, 2650, 2648]; bl: 4 × 2 × 2659 × 3; bh: 4 × 2 × 2659 × 3; ja: 4 × 6490; ju: 4 × 6490 × 3; cn1: 4 × 2 × 171; cn2: 4 × 2 × 171 × 18; col: 4 × 2 × 171 × 18; lst: 4 × 2 × 171 × 18 × 12; pc: 4 × 2 × 6490; pn: 4 × 2 × 6490; wq: 4 × 8 × 4; mp = 52; M1 = 99; K = 1600; NP = 10; NE = 24; NV = 24; NS = 45; NH = 18; NG = 1300000; tau = 0.4998751989955857; kS = 0.13; ng = [132, 246, 145, 159, 0, 141, 167, 0, 139, 171, 0, 128]; nu1 = [63, 90, 45, 63, 90, 45, 63, 90, 45, 63, 90, 45]; fn: 12 × 200; fa: 12 × 200; fc: 12 × 200 × 5; fz: 12 × 200 × 5; ga: 12 × 246; gu: 12 × 246; fid: 4 × 3 × 2 × 420; jid: 4 × 3 × 6490; slot: 4 × 3 × 2 × 99 × 99; swp: 4 × 3 × 2 × 99 × 99; hk: 4 × 3 × 1600; key: 12 × 1633 × 2; hkey: 12 × 50 × 2; pts: 12 × 177; ….

The calls to `show` printed:

```text
[0.5072293547821517225718316 +/- 3.75e-26]
[0.4759803269892890163172048 +/- 2.30e-26]
[0.5140890918715164991247059 +/- 3.34e-26]
[0.4800172613473325420113426 +/- 2.13e-26]
[0.4798068481048151050742151 +/- 4.12e-26]
[0.4521552410912434667385067 +/- 2.07e-26]
[0.5115065354429023394410416 +/- 2.90e-26]
[0.4807014708936417609062457 +/- 1.07e-26]
[-157.3329914463829128315680 +/- 3.97e-23]
[-157.7119901673793875345707 +/- 2.10e-23]
[-157.1697669987058017248008 +/- 9.37e-24]
[-157.2365092812571392361010 +/- 3.06e-23]
```

## Proof

Comments that start with `-->` or `/->` are Lean's own output: what is new in the first goal and its hypotheses before the next tactic, apart from very long entries. In them, … is a subterm that hasn't changed since that goal or hypothesis was last shown.

```lean
section
open MeasureTheory Finset Real
noncomputable section
namespace HP
section NiceS
variable {E : Type*} [NormedAddCommGroup E] [NormedSpace ℝ E] [MeasureSpace E]
def BI {X : Type*} [MeasureSpace X] (f : X → ℝ) : Prop := Integrable f ∧ ∃ C, ∀ x, |f x| ≤ C
variable {X : Type*} [MeasureSpace X] {f g : X → ℝ}
lemma BI.bmul (hf : AEStronglyMeasurable f) (h : ∃ C, ∀ x, |f x| ≤ C) (hg : BI g) : BI fun x => f x * g x := by
  obtain ⟨C, h⟩ := h
  --> C : ℝ;  h : ∀ (x : X), |f x| ≤ C
  obtain ⟨i, D, k⟩ := hg
  --> i : Integrable g volume;  D : ℝ;  k : ∀ (x : X), |g x| ≤ D
  refine ⟨i.bdd_mul hf (c := C) (.of_forall h), C * D, fun x => ?_⟩
  --> x : X  ⊢ |(fun x => f x * g x) x| ≤ C * D
  rw [abs_mul]; /-> ⊢ |f x| * |g x| ≤ C * D -/ exact mul_le_mul (h x) (k x) (abs_nonneg _) ((abs_nonneg _).trans (h x))
lemma BI.mul (hf : BI f) (hg : BI g) : BI fun x => f x * g x := hg.bmul hf.1.1 hf.2
lemma BI.smul (c : ℝ) (hg : BI g) : BI fun x => c * g x := hg.bmul aestronglyMeasurable_const ⟨_, fun _ => le_rfl⟩
lemma BI.add (hf : BI f) (hg : BI g) : BI fun x => f x + g x := by
  obtain ⟨j, C, h⟩ := hf
  --> j : Integrable f volume;  C : ℝ;  h : ∀ (x : X), |f x| ≤ C
  obtain ⟨i, D, k⟩ := hg
  --> i : Integrable g volume;  D : ℝ;  k : ∀ (x : X), |g x| ≤ D
  exact ⟨j.add i, C + D, fun x => (abs_add_le _ _).trans (add_le_add (h x) (k x))⟩
lemma BI.zero : BI fun _ : X => 0 := ⟨by simp, 0, by simp⟩
lemma BI.sum (n : ℕ) {f : ℕ → X → ℝ} (h : ∀ i, BI (f i)) : BI fun x => ∑ i ∈ range n, f i x := by
  induction n with
  --> ⊢ BI fun x => ∑ i ∈ range 0, f i x
  | zero => exact BI.zero
  --> ih : BI fun x => ∑ i ∈ range n, f i x  ⊢ BI fun x => ∑ i ∈ range (n + 1), f i x
  | succ n ih => simpa only [sum_range_succ] using ih.add (h n)
end NiceS
def BIs : Submodule ℝ (Space → ℝ) where
  carrier := {f | BI f}
  add_mem' := BI.add
  zero_mem' := BI.zero
  smul_mem' c _ := BI.smul c
def V : Type := BIs
instance : AddCommGroup V := inferInstanceAs (AddCommGroup BIs)
instance : Module ℝ V := inferInstanceAs (Module ℝ BIs)
@[coe] def V.f (u : V) : Space → ℝ := Subtype.val u
instance : CoeFun V (fun _ => Space → ℝ) := ⟨V.f⟩
lemma V.bi (u : V) : BI u := Subtype.prop u
@[ext] lemma V.ext {u v : V} (h : ∀ x, u x = v x) : u = v := Subtype.ext (funext h)
@[simp] lemma V.add (u v : V) (x) : (u + v) x = u x + v x := rfl
@[simp] lemma V.sub (u v : V) (x) : (u - v) x = u x - v x := rfl
@[simp] lemma V.neg (u : V) (x) : (-u) x = -u x := rfl
@[simp] lemma V.zero (x) : (0 : V) x = 0 := rfl
@[simp] lemma V.smul (c : ℝ) (v : V) (x) : (c • v) x = c * v x := rfl
@[simp] lemma V.sum (n : ℕ) (v : ℕ → V) (x) : (∑ i ∈ range n, v i) x = ∑ i ∈ range n, v i x := by
  induction n <;> simp [sum_range_succ, *]
open Classical in
def toV (f : Space → ℝ) : V := if h : BI f then (⟨f, h⟩ : BIs) else 0
lemma toV_f {f} (h : BI f) : (toV f).f = f := by simp [toV, h]; /-> ⊢ ↑⟨f, ⋯⟩ = f -/ rfl
def ip : V →ₗ[ℝ] V →ₗ[ℝ] ℝ := LinearMap.mk₂ ℝ (fun u v => ∫ x, u x * v x)
  (fun a b c => by simpa [add_mul] using integral_add (a.bi.mul c.bi).1 (b.bi.mul c.bi).1)
  (fun a b c => by simp [mul_assoc, integral_const_mul])
  (fun a b c => by simpa [mul_add] using integral_add (a.bi.mul b.bi).1 (a.bi.mul c.bi).1)
  (fun a b c => by simp [mul_left_comm _ a, integral_const_mul])
lemma ip_def (u v : V) : ip u v = ∫ x, u x * v x := rfl
lemma ip_comm (u v : V) : ip u v = ip v u := by simp [ip_def, mul_comm]
lemma ip_nn (u : V) : 0 ≤ ip u u := integral_nonneg fun _ => mul_self_nonneg _
def g1 (a z x : ℝ) : ℝ := exp (-(a * (x - z) ^ 2))
@[fun_prop] lemma g1_cd (a z n) : ContDiff ℝ n (g1 a z) := by unfold g1; /-> ⊢ ContDiff ℝ n fun x => rexp (-(a * (x - z) ^ 2)) -/ fun_prop
@[fun_prop] lemma g1_c (a z) : Continuous (g1 a z) := by unfold g1; fun_prop
lemma g1_pos (a z x) : 0 < g1 a z x := exp_pos _
def G (a : ℝ) (z : ℕ → ℝ) (x : Space) : ℝ := g1 a (z 0) (x 0) * g1 a (z 1) (x 1) * g1 a (z 2) (x 2)
def pt (z : ℕ → ℝ) : Space := !₂[z 0, z 1, z 2]
lemma nsq (x : Space) : ‖x‖ ^ 2 = x 0 ^ 2 + x 1 ^ 2 + x 2 ^ 2 := by
  simp [EuclideanSpace.norm_sq_eq, Fin.sum_univ_three]
lemma G_eq (a z x) : G a z x = exp (-(a * ‖x - pt z‖ ^ 2)) := by
  simp [G, g1, nsq, pt, ← exp_add]; /-> ⊢ -(a * (x.ofLp 0 - z 0) ^ 2) + -(a * (x.ofLp 1 - z 1) ^ 2) + -(a * (x.ofLp 2 - z 2) ^ 2) = -(a * ((x.ofLp 0 - z 0) ^ 2 + (x.ofLp 1 - z 1) ^ 2 + (x.ofLp 2 - z 2) ^ 2)) -/ ring
def CB (f : Space → ℝ) : Prop := Continuous f ∧ ∃ C, ∀ x, |f x| ≤ C
lemma G_cb {a} (h : 0 ≤ a) (z) : CB (G a z) :=
  ⟨by unfold G; fun_prop, 1, fun x => by simp [G_eq]; /-> ⊢ 0 ≤ a * ‖x - pt z‖ ^ 2 -/ positivity⟩
lemma CB.const (c : ℝ) : CB fun _ => c := ⟨continuous_const, _, fun _ => le_rfl⟩
lemma CB.add {f g} (hf : CB f) (hg : CB g) : CB fun x => f x + g x := by
  obtain ⟨j, C, h⟩ := hf
  --> j : Continuous f;  C : ℝ;  h : ∀ (x : Space), |f x| ≤ C
  obtain ⟨i, D, k⟩ := hg
  --> i : Continuous g;  D : ℝ;  k : ∀ (x : Space), |g x| ≤ D
  exact ⟨j.add i, C + D, fun x => (abs_add_le _ _).trans (add_le_add (h x) (k x))⟩
lemma CB.mul {f g} (hf : CB f) (hg : CB g) : CB fun x => f x * g x := by
  obtain ⟨j, C, h⟩ := hf
  --> j : Continuous f;  C : ℝ;  h : ∀ (x : Space), |f x| ≤ C
  obtain ⟨i, D, k⟩ := hg
  --> i : Continuous g;  D : ℝ;  k : ∀ (x : Space), |g x| ≤ D
  refine ⟨j.mul i, C * D, fun x => ?_⟩
  --> x : Space  ⊢ |(fun x => f x * g x) x| ≤ C * D
  rw [abs_mul]; exact mul_le_mul (h x) (k x) (abs_nonneg _) ((abs_nonneg _).trans (h x))
lemma CB.sum {n : ℕ} {f : ℕ → Space → ℝ} (h : ∀ i < n, CB (f i)) : CB fun x => ∑ i ∈ range n, f i x := by
  induction n with
  --> h : ∀ i < 0, CB (f i)  ⊢ CB fun x => ∑ i ∈ range 0, f i x
  | zero => exact CB.const 0
  --> ih : (∀ i < n, CB (f i)) → CB fun x => ∑ i ∈ range n, f i x;  h : ∀ i < n + 1, CB (f i)
  --> ⊢ CB fun x => ∑ i ∈ range (n + 1), f i x
  | succ n ih => simpa only [sum_range_succ] using (ih fun i hi => h i (by omega)).add (h n (by omega))
lemma CB.bi {f} (h : CB f) (u : V) : BI fun x => f x * u x := u.bi.bmul h.1.aestronglyMeasurable h.2
open Classical in
def ml (f : Space → ℝ) : V →ₗ[ℝ] V := if h : CB f then
  { toFun := fun u => toV fun x => f x * u x
    map_add' := fun a b => by ext; rw [V.add, toV_f (h.bi _), toV_f (h.bi _), toV_f (h.bi _)]; /-> x✝ : Space  ⊢ (fun x => f x * ↑(a + b) x) x✝ = (fun x => f x * ↑a x) x✝ + (fun x => f x * ↑b x) x✝ -/ simp [mul_add]
    map_smul' := fun a b => by ext; rw [V.smul, toV_f (h.bi _), toV_f (h.bi _)]; simp [mul_left_comm] } else 0
lemma ml_f {f} (h : CB f) (u : V) (x) : ml f u x = f x * u x := by simp [ml, h, toV_f (h.bi u)]
lemma ip_ml {f} (h : CB f) (u v : V) : ip (ml f u) v = ip (ml f v) u := by
  simp [ip_def, ml_f h, mul_right_comm]
def sgd (d : ℕ) : ℝ := if d < 2 then -1 else 1
def σ : Space ≃ₗᵢ[ℝ] Space := LinearIsometryEquiv.piLpCongrRight 2
  fun d : Fin 3 => if d.val < 2 then LinearIsometryEquiv.neg ℝ else LinearIsometryEquiv.refl ℝ ℝ
lemma σ_ap (x : Space) (d) : σ x d = sgd d * x d := by fin_cases d <;> simp [σ, sgd]
@[simp] lemma σσ (x) : σ (σ x) = x := by ext d; fin_cases d <;> simp [σ_ap, sgd]
lemma int_σ (f : Space → ℝ) : ∫ x, f (σ x) = ∫ x, f x :=
  σ.measurePreserving.integral_comp σ.toHomeomorph.measurableEmbedding f
lemma CB.σ {f} (h : CB f) : CB fun x => f (σ x) := ⟨h.1.comp HP.σ.continuous, h.2.imp fun _ h _ => h _⟩
def mi : V →ₗ[ℝ] V where
  toFun u := (⟨fun x => u (σ x), σ.measurePreserving.integrable_comp_of_integrable u.bi.1, u.bi.2.imp fun _ h _ => h _⟩ : BIs)
  map_add' _ _ := rfl
  map_smul' _ _ := rfl
@[simp] lemma mi_f (u : V) (x) : mi u x = u (σ x) := rfl
@[simp] lemma mimi (u : V) : mi (mi u) = u := by ext; /-> x✝ : Space  ⊢ ↑(mi (mi u)) x✝ = ↑u x✝ -/ simp
lemma ip_mi (u v : V) : ip (mi u) v = ip u (mi v) := by rw [ip_def, ← int_σ]; /-> ⊢ ∫ (x : Space), ↑(mi u) (σ x) * ↑v (σ x) = (ip u) (mi v) -/ simp [ip_def]
def ee (d : Fin 3) : Space := EuclideanSpace.single d 1
def pd (d : Fin 3) (f : Space → ℝ) (x : Space) : ℝ := fderiv ℝ f x (ee d)
lemma pd_add {u v : V} (hu : ContDiff ℝ 1 u) (hv : ContDiff ℝ 1 v) (d) : pd d (u + v : V) = fun x => pd d u x + pd d v x := by
  ext x; /-> x : Space  ⊢ pd d (↑(u + v)) x = pd d (↑u) x + pd d (↑v) x -/ exact congrArg (· (ee d)) (fderiv_add (hu.differentiable one_ne_zero x) (hv.differentiable one_ne_zero x))
lemma pd_smul {u : V} (hu : ContDiff ℝ 1 u) (c : ℝ) (d) : pd d (c • u : V) = fun x => c * pd d u x := by
  ext x; /-> x : Space  ⊢ pd d (↑(c • u)) x = c * pd d (↑u) x -/ exact congrArg (· (ee d)) (fderiv_const_smul (hu.differentiable one_ne_zero x) c)
def Ni : Submodule ℝ V where
  carrier := {u | ContDiff ℝ 1 u ∧ ∀ d, BI (pd d u)}
  add_mem' a b := ⟨a.1.add b.1, fun d => by rw [pd_add a.1 b.1]; /-> ⊢ BI fun x => pd d (↑a✝) x + pd d (↑b✝) x -/ exact (a.2 d).add (b.2 d)⟩
  zero_mem' := ⟨contDiff_const (c := (0:ℝ)), fun d => by
    --> ⊢ BI (pd d ↑0)
    change BI fun x => fderiv ℝ (fun _ => (0:ℝ)) x _; /-> ⊢ BI fun x => (fderiv ℝ (fun x => 0) x) (ee d) -/ simpa using BI.zero⟩
  smul_mem' c _ a := ⟨a.1.const_smul c, fun d => by rw [pd_smul a.1]; /-> ⊢ BI fun x => c * pd d (↑x✝) x -/ exact (a.2 d).smul c⟩
lemma exD (d) : ∃ D : V →ₗ[ℝ] V, ∀ u ∈ Ni, (D u).f = pd d u := by
  obtain ⟨D, h⟩ := LinearMap.exists_extend (p := Ni) (V' := V)
    { toFun := fun u => toV (pd d u.1)
      map_add' := fun a b => by
        --> a b : ↥Ni  ⊢ toV (pd d ↑↑(a + b)) = toV (pd d ↑↑a) + toV (pd d ↑↑b)
        ext x; rw [V.add, toV_f (a.2.2 d), toV_f (b.2.2 d), toV_f ((a+b).2.2 d)]; /-> x : Space  ⊢ pd d (↑↑(a + b)) x = pd d (↑↑a) x + pd d (↑↑b) x -/ exact congrFun (pd_add a.2.1 b.2.1 d) x
      map_smul' := fun c a => by
        --> c : ℝ;  a : ↥Ni  ⊢ toV (pd d ↑↑(c • a)) = (RingHom.id ℝ) c • toV (pd d ↑↑a)
        ext x; rw [V.smul, toV_f (a.2.2 d), toV_f ((c • a).2.2 d)]; exact congrFun (pd_smul a.2.1 c d) x }
  --> D : V →ₗ[ℝ] V
  --> h : D ∘ₗ Ni.subtype = { toFun := fun u => toV (pd d ↑↑u), map_add' := ⋯, map_smul' := ⋯ }
  exact ⟨D, fun u hu => (congrArg V.f (LinearMap.congr_fun h ⟨u, hu⟩)).trans (toV_f (hu.2 d))⟩
def D (d : Fin 3) : V →ₗ[ℝ] V := (exD d).choose
lemma D_f {u} (h : u ∈ Ni) (d) : (D d u).f = pd d u := (exD d).choose_spec u h
lemma pd_mi {u} (h : u ∈ Ni) (d) : pd d (mi u) = fun x => sgd d * mi (D d u) x := by
  ext x
  --> x : Space  ⊢ pd d (↑(mi u)) x = sgd ↑d * ↑(mi ((D d) u)) x
  have := ((h.1.differentiable one_ne_zero (σ x)).hasFDerivAt.comp x σ.hasFDerivAt).fderiv
  --> this : fderiv ℝ (↑u ∘ ⇑σ) x = fderiv ℝ (↑u) (σ x) ∘SL ↑↑σ
  have e : σ (ee d) = sgd d • ee d := by ext i; /-> i : Fin 3  ⊢ (σ (ee d)).ofLp i = (sgd ↑d • ee d).ofLp i -/ by_cases h : i = d <;> simp [σ_ap, ee, h]
  refine (congrArg (· (ee d)) this).trans ?_
  --> ⊢ (fderiv ℝ (↑u) (σ x) ∘SL ↑↑σ) (ee d) = sgd ↑d * ↑(mi ((D d) u)) x
  simp [e, D_f h, pd]
lemma mi_Ni {u} (h : u ∈ Ni) : mi u ∈ Ni :=
  ⟨h.1.comp σ.contDiff, fun d => by rw [pd_mi h]; /-> ⊢ BI fun x => sgd ↑d * ↑(mi ((D d) u)) x -/ exact (V.bi _).smul _⟩
def KK : V →ₗ[ℝ] V →ₗ[ℝ] ℝ := ∑ d, ip.compl₁₂ (D d) (D d)
lemma KK_def (u v) : KK u v = ∑ d, ip (D d u) (D d v) := by simp [KK]
lemma KK_nn (u) : 0 ≤ KK u u := by rw [KK_def]; /-> ⊢ 0 ≤ ∑ d, (ip ((D d) u)) ((D d) u) -/ exact sum_nonneg fun _ _ => ip_nn _
lemma KK_comm (u v) : KK u v = KK v u := by simp [KK_def, ip_comm]
lemma KK_mi {u v} (h : u ∈ Ni) (k : v ∈ Ni) : KK (mi u) v = KK u (mi v) := by
  have (u) (h : u ∈ Ni) (d) : D d (mi u) = sgd d • mi (D d u) := by ext; rw [D_f (mi_Ni h), pd_mi h]; /-> x✝ : Space  ⊢ (fun x => sgd ↑d * ↑(mi ((D d) u)) x) x✝ = ↑(sgd ↑d • mi ((D d) u)) x✝ -/ rfl
  simp [KK_def, this, h, k, ip_mi]
def SS (τ κ : ℝ) : V →ₗ[ℝ] V →ₗ[ℝ] ℝ := τ • KK + κ • ip
lemma SS_def (τ κ u v) : SS τ κ u v = τ * KK u v + κ * ip u v := rfl
lemma SS_comm (τ κ u v) : SS τ κ u v = SS τ κ v u := by rw [SS_def, KK_comm, ip_comm]; /-> ⊢ τ * (KK v) u + κ * (ip v) u = ((SS τ κ) v) u -/ rfl
lemma SS_nn {τ κ} (h : 0 < τ) (k : 0 < κ) (u) : 0 ≤ SS τ κ u u := by
  have := KK_nn u; have := ip_nn u; rw [SS_def]; /-> this✝ : 0 ≤ (KK u) u;  this : 0 ≤ (ip u) u  ⊢ 0 ≤ τ * (KK u) u + κ * (ip u) u -/ positivity
lemma cs_bi {f : Space → ℝ} (h : Continuous f) (k : HasCompactSupport f) : BI f :=
  ⟨h.integrable_of_hasCompactSupport k, h.bounded_above_of_compact_support k⟩
lemma cs_Ni {f : Space → ℝ} (h : ContDiff ℝ 1 f) (k : HasCompactSupport f) : toV f ∈ Ni := by
  change ContDiff _ _ _ ∧ _
  --> ⊢ ContDiff ℝ 1 ↑(toV f) ∧ ∀ (d : Fin 3), BI (pd d ↑(toV f))
  rw [toV_f (cs_bi h.continuous k)]
  --> ⊢ ContDiff ℝ 1 f ∧ ∀ (d : Fin 3), BI (pd d f)
  exact ⟨h, fun d => cs_bi ((h.continuous_fderiv one_ne_zero).clm_apply continuous_const) (k.fderiv_apply ℝ _)⟩
def lc (n : ℕ) (c : ℕ → ℝ) (b : ℕ → V) : V := ∑ i ∈ range n, c i • b i
lemma lc_mem {P : Submodule ℝ V} {n b} (h : ∀ i < n, b i ∈ P) (c) : lc n c b ∈ P :=
  P.sum_mem fun i hi => P.smul_mem _ (h i (mem_range.1 hi))
lemma sc {A : Type*} [AddCommMonoid A] {n} {f g : ℕ → A} (h : ∀ i < n, f i = g i) : ∑ i ∈ range n, f i = ∑ i ∈ range n, g i :=
  sum_congr rfl fun i hi => h i (mem_range.1 hi)
lemma sle {n} {f g : ℕ → ℝ} (h : ∀ i < n, f i ≤ g i) : ∑ i ∈ range n, f i ≤ ∑ i ∈ range n, g i :=
  sum_le_sum fun i hi => h i (mem_range.1 hi)
lemma lc_l (B : V →ₗ[ℝ] V →ₗ[ℝ] ℝ) (n c b v) : B (lc n c b) v = ∑ i ∈ range n, c i * B (b i) v := by simp [lc]
lemma lc_r (B : V →ₗ[ℝ] ℝ) (n c b) : B (lc n c b) = ∑ i ∈ range n, B (b i) * c i := by simp [lc, mul_comm]
lemma lc_map (B : V →ₗ[ℝ] V) (n c b) : B (lc n c b) = lc n c fun i => B (b i) := by simp [lc]
lemma lc_z (B : V →ₗ[ℝ] V →ₗ[ℝ] ℝ) {n b v} (h : ∀ i < n, B (b i) v = 0) (c) : B (lc n c b) v = 0 := by
  rw [lc_l]; /-> ⊢ ∑ i ∈ range n, c i * (B (b i)) v = 0 -/ exact sum_eq_zero fun i hi => by simp [h i (mem_range.1 hi)]
lemma proj (B : V →ₗ[ℝ] V →ₗ[ℝ] ℝ) (hs : ∀ u v, B u v = B v u) (hp : ∀ u, 0 ≤ B u u) (b : ℕ → V) (n) :
    ∀ v, ∃ c, ∀ i < n, B (b i) (v - lc n c b) = 0 := by
  induction n with
  --> ⊢ ∀ (v : V), ∃ c, ∀ i < 0, (B (b i)) (v - lc 0 c b) = 0
  | zero => simp
  | succ n ih =>
    --> ih : ∀ (v : V), ∃ c, ∀ i < n, (B (b i)) (v - lc n c b) = 0
    --> ⊢ ∀ (v : V), ∃ c, ∀ i < n + 1, (B (b i)) (v - lc (n + 1) c b) = 0
    intro v
    --> v : V
    obtain ⟨c, hc⟩ := ih v
    --> c : ℕ → ℝ;  hc : ∀ i < n, (B (b i)) (v - lc n c b) = 0
    obtain ⟨d, hd⟩ := ih (b n)
    --> d : ℕ → ℝ;  hd : ∀ i < n, (B (b i)) (b n - lc n d b) = 0
    set r := v - lc n c b with hr
    set e := b n - lc n d b with he
    obtain ⟨t, ht⟩ : ∃ t, B e r = t * B e e := by
      by_cases h : B e e = 0
      --> h : (B e) e = 0
      · have := discrim_le_zero (a := 0) (b := 2 * B e r) (c := B r r) fun t => by
          --> t : ℝ  ⊢ 0 ≤ 0 * (t * t) + 2 * (B e) r * t + (B r) r
          have := hp (r + t • e); simp [h, hs r e] at this; /-> this : 0 ≤ (B r) r + t * (B e) r + t * (B e) r -/ linarith
        --> this : discrim 0 (2 * (B e) r) ((B r) r) ≤ 0
        exact ⟨0, by simpa [discrim] using this⟩
      --> h : ¬(B e) e = 0
      · exact ⟨_, (div_mul_cancel₀ _ h).symm⟩
    refine ⟨fun i => if i < n then c i - t * d i else t, fun i hi => ?_⟩
    --> i : ℕ;  hi : i < n + 1
    --> ⊢ (B (b i)) (v - lc (n + 1) (fun i => if i < n then c i - t * d i else t) b) = 0
    have : v - lc (n+1) (fun i => if i < n then c i - t * d i else t) b = r - t • e := by
      rw [lc, sum_range_succ, sc (g := fun i => c i • b i - t • d i • b i) fun i hi => by simp [hi]; /-> hi✝ : i✝ < n + 1;  hi : i < n  ⊢ (c i - t * d i) • b i = c i • b i - t • d i • b i -/ module]
      --> ⊢ v - (∑ i ∈ range n, (c i • b i - t • d i • b i) + (if n < n then c n - t * d n else t) • b n) = r - t • e
      simp [hr, he, lc, ← smul_sum]; /-> ⊢ v - (∑ x ∈ range n, c x • b x - t • ∑ x ∈ range n, d x • b x + t • b n) = v - ∑ x ∈ range n, c x • b x - t • (b n - ∑ x ∈ range n, d x • b x) -/ module
    have k : ∀ i < n, B (b i) (r - t • e) = 0 := fun i hi => by rw [map_sub, map_smul, hc i hi, hd i hi]; /-> hi✝ : i✝ < n + 1;  hi : i < n  ⊢ 0 - t • 0 = 0 -/ simp
    rw [this]
    --> ⊢ (B (b i)) (r - t • e) = 0
    rcases Nat.lt_succ_iff_lt_or_eq.1 hi with h | rfl
    --> h : i < n
    · exact k i h
    --> ih : ∀ (v : V), ∃ c, ∀ i_1 < i, (B (b i_1)) (v - lc i c b) = 0;  hc : ∀ i_1 < i, (B (b i_1)) r = 0
    --> hr : r = v - lc i c b;  hd : ∀ i_1 < i, (B (b i_1)) e = 0;  he : e = b i - lc i d b;  hi : i < i + 1
    --> this : v - lc (i + 1) (fun i_1 => if i_1 < i then c i_1 - t * d i_1 else t) b = r - t • e
    --> k : ∀ i_1 < i, (B (b i_1)) (r - t • e) = 0
    · rw [show b i = e + lc i d b by simp [he], B.map_add₂, lc_z B k]; /-> ⊢ (B e) (r - t • e) + 0 = 0 -/ simp [ht]

lemma int3 {𝕜 : Type*} [RCLike 𝕜] (X Y Z : ℝ → 𝕜) : ∫ x : Space, X (x 0) * Y (x 1) * Z (x 2) = (∫ x, X x) * (∫ x, Y x) * ∫ x, Z x := by
  rw [← (PiLp.volume_preserving_toLp (Fin 3)).integral_comp (MeasurableEquiv.toLp 2 _).measurableEmbedding]
  --> ⊢ ∫ (x : Fin 3 → ℝ), X ((WithLp.toLp 2 x).ofLp 0) * Y ((WithLp.toLp 2 x).ofLp 1) * Z ((WithLp.toLp 2 x).ofLp 2) ∂volume = …
  simpa [Fin.prod_univ_three] using integral_fintype_prod_volume_eq_prod ![X, Y, Z]
lemma bi3 {X Y Z : ℝ → ℝ} (a : BI X) (b : BI Y) (c : BI Z) : BI fun x : Space => X (x 0) * Y (x 1) * Z (x 2) := by
  constructor
  --> ⊢ Integrable (fun x => X (x.ofLp 0) * Y (x.ofLp 1) * Z (x.ofLp 2)) volume
  · have := Integrable.fintype_prod (f := ![X, Y, Z]) (μ := fun _ => volume) (fun i => by fin_cases i; /-> ⊢ Integrable (![X, Y, Z] ((fun i => i) ⟨0, ⋯⟩)) volume -/ exacts [a.1, b.1, c.1])
    --> this : Integrable (fun x => ∏ i, ![X, Y, Z] i (x i)) (Measure.pi fun x => volume)
    simpa [Fin.prod_univ_three, Function.comp_def] using (PiLp.volume_preserving_ofLp (Fin 3)).integrable_comp_of_integrable this
  --> ⊢ ∃ C, ∀ (x : Space), |(fun x => X (x.ofLp 0) * Y (x.ofLp 1) * Z (x.ofLp 2)) x| ≤ C
  · obtain ⟨A, a⟩ := a.2; obtain ⟨B, b⟩ := b.2; obtain ⟨C, c⟩ := c.2
    --> A : ℝ;  a : ∀ (x : ℝ), |X x| ≤ A;  B : ℝ;  b : ∀ (x : ℝ), |Y x| ≤ B;  C : ℝ;  c : ∀ (x : ℝ), |Z x| ≤ C
    have := (abs_nonneg _).trans (a 0); have := (abs_nonneg _).trans (b 0)
    --> this✝ : 0 ≤ A;  this : 0 ≤ B
    refine ⟨A * B * C, fun x => ?_⟩
    --> x : Space  ⊢ |(fun x => X (x.ofLp 0) * Y (x.ofLp 1) * Z (x.ofLp 2)) x| ≤ A * B * C
    simp only [abs_mul]; gcongr; /-> ⊢ |X (x.ofLp 0)| ≤ A -/ exacts [a _, b _, c _]
def BI3 (X : ℕ → ℝ → ℝ) : Prop := ∀ d < 3, BI (X d)
def T3 (X : ℕ → ℝ → ℝ) : V := toV fun x => X 0 (x 0) * X 1 (x 1) * X 2 (x 2)
lemma h0 : 0 < 3 := by decide
lemma h1 : 1 < 3 := by decide
lemma h2 : 2 < 3 := by decide
lemma T3_f {X} (h : BI3 X) : (T3 X).f = fun x => X 0 (x 0) * X 1 (x 1) * X 2 (x 2) := toV_f (bi3 (h 0 h0) (h 1 h1) (h 2 h2))
lemma ip_T3 {X Y} (h : BI3 X) (k : BI3 Y) : ip (T3 X) (T3 Y) = (∫ x, X 0 x * Y 0 x) * (∫ x, X 1 x * Y 1 x) * ∫ x, X 2 x * Y 2 x := by
  rw [← int3, ip_def, T3_f h, T3_f k]; congr 1; ext; /-> x✝ : Space  ⊢ (fun x => X 0 (x.ofLp 0) * X 1 (x.ofLp 1) * X 2 (x.ofLp 2)) x✝ * (fun x => Y 0 (x.ofLp 0) * Y 1 (x.ofLp 1) * Y 2 (x.ofLp 2)) x✝ = X 0 (x✝.ofLp 0) * Y 0 (x✝.ofLp 0) * (X 1 (x✝.ofLp 1) * Y 1 (x✝.ofLp 1)) * (X 2 (x✝.ofLp 2) * Y 2 (x✝.ofLp 2)) -/ ring
lemma mi_T3 {X Y} (h : BI3 X) (k : BI3 Y) (e : ∀ d < 3, ∀ x, X d (sgd d * x) = Y d x) : mi (T3 X) = T3 Y := by
  ext; /-> x✝ : Space  ⊢ ↑(mi (T3 X)) x✝ = ↑(T3 Y) x✝ -/ simp [T3_f, h, k, σ_ap, e]
structure N1 (X : ℝ → ℝ) : Prop where
  b : BI X
  c : ContDiff ℝ 1 X
  d : BI (deriv X)
def dX (X : ℕ → ℝ → ℝ) (d i : ℕ) := if i = d then deriv (X i) else X i
lemma dX_bi {X : ℕ → ℝ → ℝ} (h : ∀ d < 3, N1 (X d)) (d) : BI3 (dX X d) := fun i hi => by
  --> ⊢ BI (dX X d i)
  unfold dX; split_ifs; /-> h✝ : i = d  ⊢ BI (deriv (X i)) -/ exacts [(h i hi).d, (h i hi).b]
lemma pd_T3 {X : ℕ → ℝ → ℝ} (h : ∀ d < 3, N1 (X d)) (d : Fin 3) : pd d (T3 X) = T3 (dX X d) := by
  ext x
  --> x : Space  ⊢ pd d (↑(T3 X)) x = ↑(T3 (dX X ↑d)) x
  rw [T3_f (dX_bi h d), T3_f fun i hi => (h i hi).b]
  --> ⊢ pd d (fun x => X 0 (x.ofLp 0) * X 1 (x.ofLp 1) * X 2 (x.ofLp 2)) x = (fun x => dX X (↑d) 0 (x.ofLp 0) * dX X (↑d) 1 (x.ofLp 1) * dX X (↑d) 2 (x.ofLp 2)) x
  have k (i : Fin 3) := ((h i i.2).c.differentiable one_ne_zero (x i)).hasDerivAt.comp_hasFDerivAt x (EuclideanSpace.proj i : Space →L[ℝ] ℝ).hasFDerivAt
  --> k : ∀ (i : Fin 3), HasFDerivAt (X ↑i ∘ ⇑(EuclideanSpace.proj i)) (deriv (X ↑i) (x.ofLp i) • EuclideanSpace.proj i) x
  refine (congrArg (· (ee d)) (((k 0).mul (k 1)).mul (k 2)).fderiv).trans ?_
  --> ⊢ ((X ↑0 ∘ ⇑(EuclideanSpace.proj 0) * X ↑1 ∘ ⇑(EuclideanSpace.proj 1)) x • deriv (X ↑2) (x.ofLp 2) • EuclideanSpace.proj 2 + (X ↑2 ∘ ⇑(EuclideanSpace.proj 2)) x • ((X ↑0 ∘ ⇑(EuclideanSpace.proj 0)) x • deriv (X ↑1) (x.ofLp 1) • EuclideanSpace.proj 1 + (X ↑1 ∘ ⇑(EuclideanSpace.proj 1)) x • deriv (X ↑0) (x.ofLp 0) • EuclideanSpace.proj 0)) (ee d) = …
  fin_cases d <;> simp [ee, dX] <;> ring
lemma T3_Ni {X : ℕ → ℝ → ℝ} (h : ∀ d < 3, N1 (X d)) : T3 X ∈ Ni := by
  refine ⟨?_, fun d => by rw [pd_T3 h]; /-> d : Fin 3  ⊢ BI ↑(T3 (dX X ↑d)) -/ exact V.bi _⟩
  --> ⊢ ContDiff ℝ 1 ↑(T3 X)
  rw [T3_f fun i hi => (h i hi).b]
  --> ⊢ ContDiff ℝ 1 fun x => X 0 (x.ofLp 0) * X 1 (x.ofLp 1) * X 2 (x.ofLp 2)
  have k (i : Fin 3) := (h i i.2).c.comp (EuclideanSpace.proj i : Space →L[ℝ] ℝ).contDiff
  --> k : ∀ (i : Fin 3), ContDiff ℝ 1 (X ↑i ∘ ⇑(EuclideanSpace.proj i))
  exact ((k 0).mul (k 1)).mul (k 2)
lemma KK_T3 {X Y : ℕ → ℝ → ℝ} (h : ∀ d < 3, N1 (X d)) (k : ∀ d < 3, N1 (Y d)) (o t : ℕ → ℝ)
    (ho : ∀ d < 3, ∫ x, X d x * Y d x = o d) (ht : ∀ d < 3, ∫ x, deriv (X d) x * deriv (Y d) x = t d) :
    KK (T3 X) (T3 Y) = t 0 * o 1 * o 2 + o 0 * t 1 * o 2 + o 0 * o 1 * t 2 := by
  have {X : ℕ → ℝ → ℝ} (h : ∀ d < 3, N1 (X d)) (d) : D d (T3 X) = T3 (dX X d) := by ext; /-> x✝ : Space  ⊢ ↑((D d) (T3 X)) x✝ = ↑(T3 (dX X ↑d)) x✝ -/ rw [D_f (T3_Ni h), pd_T3 h]
  simp only [KK_def, this h, this k, ip_T3 (dX_bi h _) (dX_bi k _), Fin.sum_univ_three]
  --> ⊢ ((((∫ (x : ℝ), dX X (↑0) 0 x * dX Y (↑0) 0 x) * ∫ (x : ℝ), dX X (↑0) 1 x * dX Y (↑0) 1 x) * ∫ (x : ℝ), dX X (↑0) 2 x * dX Y (↑0) 2 x) + ((∫ (x : ℝ), dX X (↑1) 0 x * dX Y (↑1) 0 x) * ∫ (x : ℝ), dX X (↑1) 1 x * dX Y (↑1) 1 x) * ∫ (x : ℝ), dX X (↑1) 2 x * dX Y (↑1) 2 x) + ((∫ (x : ℝ), dX X (↑2) 0 x * dX Y (↑2) 0 x) * ∫ (x : ℝ), dX X (↑2) 1 x * dX Y (↑2) 1 x) * ∫ (x : ℝ), dX X (↑2) 2 x * dX Y (↑2) 2 x = …
  simp [dX, ho, ht]

lemma g1_bi {a} (h : 0 < a) (z) : BI (g1 a z) :=
  ⟨by unfold g1; simpa using (integrable_exp_neg_mul_sq h).comp_sub_right z, 1, fun x => by simp [g1]; /-> ⊢ 0 ≤ a * (x - z) ^ 2 -/ positivity⟩
lemma g1_int (a z) : ∫ x, g1 a z x = √(π / a) := by
  rw [← integral_gaussian, ← integral_add_right_eq_self _ z]; /-> ⊢ ∫ (x : ℝ), g1 a z (x + z) ∂volume = ∫ (x : ℝ), rexp (-a * x ^ 2) -/ simp [g1]
lemma g1_mul {a b} (h : 0 < a + b) (z w x) : g1 a z x * g1 b w x = g1 (a * b / (a + b)) z w * g1 (a + b) ((a * z + b * w) / (a + b)) x := by
  simp only [g1, ← exp_add]; congr 1; field_simp; ring
lemma g1_ov {a b} (h : 0 < a + b) (z w) : ∫ x, g1 a z x * g1 b w x = √(π / (a + b)) * g1 (a * b / (a + b)) z w := by
  simp only [g1_mul h z w, integral_const_mul, g1_int]; /-> ⊢ g1 (a * b / (a + b)) z w * √(π / (a + b)) = √(π / (a + b)) * g1 (a * b / (a + b)) z w -/ ring
def g1' (a z x : ℝ) := -2 * a * (x - z) * g1 a z x
lemma g1_d (a z x) : HasDerivAt (g1 a z) (g1' a z x) x :=
  ((((hasDerivAt_id x).sub_const z).pow 2).const_mul a).neg.exp.congr_deriv (by simp [g1', g1]; /-> ⊢ rexp (-(a * (x - z) ^ 2)) * (a * (2 * (x - z))) = 2 * a * (x - z) * rexp (-(a * (x - z) ^ 2)) -/ ring)
def g1'' (a z x : ℝ) := 2 * a * ((2 * (a * (x - z) ^ 2) - 1) * g1 a z x)
lemma g1_dd (a z x) : HasDerivAt (g1' a z) (g1'' a z x) x :=
  ((((hasDerivAt_id x).sub_const z).const_mul (-2 * a)).mul (g1_d a z x)).congr_deriv (by simp [g1', g1'']; /-> ⊢ -(2 * a * g1 a z x) + 2 * a * (x - z) * (2 * a * (x - z) * g1 a z x) = 2 * a * ((2 * (a * (x - z) ^ 2) - 1) * g1 a z x) -/ ring)
lemma poly_bi {a z} (h : 0 < a) (p : ℝ → ℝ) (c : Continuous p) (C : ℝ) (hC : 0 ≤ C) (k : ∀ x, |p x| ≤ C * (a / 2 * (x - z) ^ 2 + 1)) : BI fun x => p x * g1 a z x := by
  have := (g1_bi (half_pos h) z).bmul (f := fun x => p x * g1 (a / 2) z x) (by fun_prop) ⟨C, fun x => by
    --> x : ℝ  ⊢ |p x * g1 (a / 2) z x| ≤ C
    rw [abs_mul, g1, abs_exp, exp_neg, mul_inv_le_iff₀ (exp_pos _)]
    --> ⊢ |p x| ≤ C * rexp (a / 2 * (x - z) ^ 2)
    exact (k x).trans (by gcongr; /-> ⊢ a / 2 * (x - z) ^ 2 + 1 ≤ rexp (a / 2 * (x - z) ^ 2) -/ exact add_one_le_exp _)⟩
  --> this : BI fun x => p x * g1 (a / 2) z x * g1 (a / 2) z x
  convert this using 2; simp only [g1, mul_assoc, ← exp_add]; /-> ⊢ p x✝ * rexp (-(a * (x✝ - z) ^ 2)) = p x✝ * rexp (-(a / 2 * (x✝ - z) ^ 2) + -(a / 2 * (x✝ - z) ^ 2)) -/ ring_nf
lemma g1'_bi {a} (h : 0 < a) (z) : BI (g1' a z) := poly_bi h _ (by fun_prop) (2 + a) (by linarith) fun x => by
  --> ⊢ |-2 * a * (x - z)| ≤ (2 + a) * (a / 2 * (x - z) ^ 2 + 1)
  rw [abs_le]; /-> ⊢ -((2 + a) * (a / 2 * (x - z) ^ 2 + 1)) ≤ -2 * a * (x - z) ∧ -2 * a * (x - z) ≤ (2 + a) * (a / 2 * (x - z) ^ 2 + 1) -/ constructor <;> nlinarith [mul_nonneg h.le (sq_nonneg (x - z - 1)), mul_nonneg h.le (sq_nonneg (x - z + 1)), sq_nonneg (a * (x - z))]
lemma g1''_bi {a} (h : 0 < a) (z) : BI (g1'' a z) := BI.smul _ <| poly_bi h _ (by fun_prop) 4 (by linarith) fun x => by
  --> ⊢ |2 * (a * (x - z) ^ 2) - 1| ≤ 4 * (a / 2 * (x - z) ^ 2 + 1)
  rw [abs_le]; /-> ⊢ -(4 * (a / 2 * (x - z) ^ 2 + 1)) ≤ 2 * (a * (x - z) ^ 2) - 1 ∧ 2 * (a * (x - z) ^ 2) - 1 ≤ 4 * (a / 2 * (x - z) ^ 2 + 1) -/ constructor <;> nlinarith [mul_nonneg h.le (sq_nonneg (x - z))]
lemma g1_kin {a b} (h : 0 < a + b) (z w) : ∫ x, g1' a z x * g1' b w x = -(√(π / (a + b)) * g1'' (a * b / (a + b)) z w) := by
  set p := (a * z + b * w) / (a + b) with hp
  set m := a * b / (a + b) with hm
  --> ⊢ ∫ (x : ℝ), g1' a z x * g1' b w x = -(√(π / (a + b)) * g1'' m z w)
  have e (x) : g1' a z x * g1' b w x = (g1 m z w * m / (a + b)) * g1'' (a + b) p x + (g1 m z w * 2 * m * (z + w - 2 * p)) * g1' (a + b) p x + (-g1'' m z w) * g1 (a + b) p x := by
    trans 4 * a * b * (x - z) * (x - w) * (g1 a z x * g1 b w x)
    --> ⊢ g1' a z x * g1' b w x = 4 * a * b * (x - z) * (x - w) * (g1 a z x * g1 b w x)
    · unfold g1'; /-> ⊢ -2 * a * (x - z) * g1 a z x * (-2 * b * (x - w) * g1 b w x) = … -/ ring
    --> ⊢ 4 * a * b * (x - z) * (x - w) * (g1 a z x * g1 b w x) = …
    rw [g1_mul h, ← hp, ← hm]; unfold g1' g1''
    --> ⊢ 4 * a * b * (x - z) * (x - w) * (g1 m z w * g1 (a + b) p x) = g1 m z w * m / (a + b) * (2 * (a + b) * ((2 * ((a + b) * (x - p) ^ 2) - 1) * g1 (a + b) p x)) + g1 m z w * 2 * m * (z + w - 2 * p) * (-2 * (a + b) * (x - p) * g1 (a + b) p x) + -(2 * m * ((2 * (m * (w - z) ^ 2) - 1) * g1 m z w)) * g1 (a + b) p x
    generalize g1 m z w = A; generalize g1 (a + b) p x = B
    --> A B : ℝ
    --> ⊢ 4 * a * b * (x - z) * (x - w) * (A * B) = A * m / (a + b) * (2 * (a + b) * ((2 * ((a + b) * (x - p) ^ 2) - 1) * B)) + A * 2 * m * (z + w - 2 * p) * (-2 * (a + b) * (x - p) * B) + -(2 * m * ((2 * (m * (w - z) ^ 2) - 1) * A)) * B
    rw [hp, hm]; field_simp; /-> ⊢ 4 * a * b * (x - z) * (x - w) * A * B * (a + b) ^ 2 = a * b * A * B * 2 * (2 * (x * (a + b) - (a * z + b * w)) ^ 2 - (a + b) + -(2 * (x * (a + b) - (a * z + b * w)) * ((a + b) * (z + w) - 2 * (a * z + b * w))) + -(a * b * 2 * (w - z) ^ 2 - (a + b))) -/ ring
  have i0 := (g1_bi h p).1; have i1 := (g1'_bi h p).1; have i2 := (g1''_bi h p).1
  --> i0 : Integrable (g1 (a + b) p) volume;  i1 : Integrable (g1' (a + b) p) volume
  --> i2 : Integrable (g1'' (a + b) p) volume
  simp only [e]
  --> ⊢ ∫ (x : ℝ), g1 m z w * m / (a + b) * g1'' (a + b) p x + g1 m z w * 2 * m * (z + w - 2 * p) * g1' (a + b) p x + -g1'' m z w * g1 (a + b) p x = -(√(π / (a + b)) * g1'' m z w)
  rw [integral_add (by exact (i2.const_mul _).add (i1.const_mul _)) (i0.const_mul _), integral_add (i2.const_mul _) (i1.const_mul _)]
  --> ⊢ ((∫ (a_1 : ℝ), g1 m z w * m / (a + b) * g1'' (a + b) p a_1) + ∫ (a_1 : ℝ), g1 m z w * 2 * m * (z + w - 2 * p) * g1' (a + b) p a_1) + ∫ (a_1 : ℝ), -g1'' m z w * g1 (a + b) p a_1 = -(√(π / (a + b)) * g1'' m z w)
  simp only [integral_const_mul, g1_int, integral_eq_zero_of_hasDerivAt_of_integrable (g1_d _ _) i1 i0, integral_eq_zero_of_hasDerivAt_of_integrable (g1_dd _ _) i2 i1]
  --> ⊢ g1 m z w * m / (a + b) * 0 + g1 m z w * 2 * m * (z + w - 2 * p) * 0 + -g1'' m z w * √(π / (a + b)) = -(√(π / (a + b)) * g1'' m z w)
  ring
def lob (n : ℕ) (a : ℝ) (c z : ℕ → ℝ) (x : ℝ) := ∑ i ∈ range n, c i * g1 a (z i) x
lemma lob_d (n a c z) : deriv (lob n a c z) = fun x => ∑ i ∈ range n, c i * g1' a (z i) x :=
  funext fun x => (HasDerivAt.fun_sum fun i _ => (g1_d a (z i) x).const_mul (c i)).deriv
lemma lob_N {a} (h : 0 < a) (n c z) : N1 (lob n a c z) :=
  ⟨BI.sum _ fun _ => (g1_bi h _).smul _, by unfold lob; fun_prop, by rw [lob_d]; /-> ⊢ BI fun x => ∑ i ∈ range n, c i * g1' a (z i) x -/ exact BI.sum _ fun _ => (g1'_bi h _).smul _⟩
lemma int_ss {X : Type*} [MeasureSpace X] {f g : ℕ → X → ℝ} (hf : ∀ i, BI (f i)) (hg : ∀ i, BI (g i)) (n m) (c d : ℕ → ℝ) :
    ∫ x, (∑ i ∈ range n, c i * f i x) * (∑ j ∈ range m, d j * g j x) = ∑ i ∈ range n, ∑ j ∈ range m, c i * d j * ∫ x, f i x * g j x := by
  simp only [sum_mul_sum]
  --> ⊢ ∫ (x : X), ∑ i ∈ range n, ∑ j ∈ range m, c i * f i x * (d j * g j x) = …
  rw [integral_finsetSum _ fun i _ => (BI.sum _ fun j => ((hf i).smul _).mul ((hg j).smul _)).1]
  --> ⊢ ∑ i ∈ range n, ∫ (a : X), ∑ i_1 ∈ range m, c i * f i a * (d i_1 * g i_1 a) = …
  refine sc fun i _ => ?_
  --> i : ℕ;  x✝ : i < n
  --> ⊢ ∫ (a : X), ∑ i_1 ∈ range m, c i * f i a * (d i_1 * g i_1 a) = ∑ j ∈ range m, c i * d j * ∫ (x : X), f i x * g j x
  rw [integral_finsetSum _ fun j _ => (((hf i).smul _).mul ((hg j).smul _)).1]
  --> ⊢ ∑ i_1 ∈ range m, ∫ (a : X), c i * f i a * (d i_1 * g i_1 a) = …
  refine sc fun j _ => ?_
  --> j : ℕ;  x✝ : j < m  ⊢ ∫ (a : X), c i * f i a * (d j * g j a) = c i * d j * ∫ (x : X), f i x * g j x
  rw [← integral_const_mul]; congr 1; ext; /-> x✝ : X  ⊢ c i * f i x✝ * (d j * g j x✝) = c i * d j * (f i x✝ * g j x✝) -/ ring
lemma lob_mul {a b} (h : 0 < a + b) (z n c w) : (fun x => g1 a z x * lob n b c w x) =
    lob n (a + b) (fun i => c i * g1 (a * b / (a + b)) z (w i)) (fun i => (a * z + b * w i) / (a + b)) := by
  ext x; simp only [lob, mul_sum]; refine sc fun i _ => ?_
  --> x : ℝ;  i : ℕ;  x✝ : i < n
  --> ⊢ g1 a z x * (c i * g1 b (w i) x) = c i * g1 (a * b / (a + b)) z (w i) * g1 (a + b) ((a * z + b * w i) / (a + b)) x
  linear_combination c i * g1_mul h z (w i) x
end HP
end
end

section
open MeasureTheory Finset Real
noncomputable section
namespace HP
open scoped FourierTransform ComplexConjugate
section Four
variable {E : Type*} [NormedAddCommGroup E] [InnerProductSpace ℝ E] [FiniteDimensional ℝ E] [MeasurableSpace E] [BorelSpace E]
def FT (f : E → ℝ) : E → ℂ := 𝓕 fun x => (f x : ℂ)
lemma flipF {f g : E → ℂ} (hf : Integrable f) (hg : Integrable g) : ∫ x, 𝓕 f x * g x = ∫ x, f x * 𝓕 g x := by
  have := VectorFourier.integral_fourierIntegral_smul_eq_flip (L := innerₗ E) continuous_fourierChar continuous_inner hf hg
  rw [flip_innerₗ] at this; exact this
lemma BI.l2 {f : E → ℝ} (h : BI f) : MemLp (fun x => (f x : ℂ)) 2 :=
  ((memLp_two_iff_integrable_sq h.1.1).2 (by simpa [sq] using (h.mul h).1)).ofReal
lemma FT_ae {f : E → ℝ} (h : BI f) : (𝓕 h.l2.toLp : Lp ℂ 2 (volume : Measure E)) =ᵐ[volume] FT f := by
  have c : Continuous (FT f) := VectorFourier.fourierIntegral_continuous continuous_fourierChar continuous_inner h.1.ofReal
  refine ae_eq_of_integral_contDiff_smul_eq ((Lp.memLp _).locallyIntegrable (by norm_num)) c.locallyIntegrable fun g hg hc => ?_
  --> g : E → ℝ;  hg : ContDiff ℝ (↑⊤) g;  hc : HasCompactSupport g
  --> ⊢ ∫ (x : E), g x • ↑↑(𝓕 (MemLp.toLp (fun x => ↑(f x)) ⋯)) x = ∫ (x : E), g x • FT f x
  let s : SchwartzMap E ℂ := (hc.comp_left (g := Complex.ofRealCLM) rfl).toSchwartzMap (Complex.ofRealCLM.contDiff.comp hg)
  have := congrArg (· s) (Lp.fourier_toTemperedDistribution_eq h.l2.toLp)
  --> this : (𝓕 (Lp.toTemperedDistribution (MemLp.toLp (fun x => ↑(f x)) ⋯))) s = (Lp.toTemperedDistribution (𝓕 (MemLp.toLp (fun x => ↑(f x)) ⋯))) s
  simp only [TemperedDistribution.fourier_apply, Lp.toTemperedDistribution_apply] at this
  --> this : ∫ (x : E), (𝓕 s) x • ↑↑(MemLp.toLp (fun x => ↑(f x)) ⋯) x = ∫ (x : E), s x • ↑↑… x
  simp only [Complex.real_smul]
  --> ⊢ ∫ (x : E), ↑(g x) * ↑↑(𝓕 (MemLp.toLp (fun x => ↑(f x)) ⋯)) x = ∫ (x : E), ↑(g x) * FT f x
  refine this.symm.trans (Eq.trans ?_ (flipF s.integrable h.1.ofReal))
  --> ⊢ ∫ (x : E), (𝓕 s) x • ↑↑(MemLp.toLp (fun x => ↑(f x)) ⋯) x = ∫ (x : E), 𝓕 (fun x => ↑(g x)) x * ↑(f x)
  refine integral_congr_ae ?_
  --> ⊢ (fun x => (𝓕 s) x • ↑↑(MemLp.toLp (fun x => ↑(f x)) ⋯) x) =ᵐ[volume] fun x => 𝓕 (fun x => ↑(g x)) x * ↑(f x)
  filter_upwards [h.l2.coeFn_toLp] with x hx
  --> x : E;  hx : ↑↑(MemLp.toLp (fun x => ↑(f x)) ⋯) x = ↑(f x)
  --> ⊢ (𝓕 s) x • ↑↑(MemLp.toLp (fun x => ↑(f x)) ⋯) x = 𝓕 (fun x => ↑(g x)) x * ↑(f x)
  rw [hx]; /-> ⊢ (𝓕 s) x • ↑(f x) = 𝓕 (fun x => ↑(g x)) x * ↑(f x) -/ rfl
lemma planch {f g : E → ℝ} (h : BI f) (k : BI g) : Integrable (fun x => FT f x * conj (FT g x)) ∧
    ∫ x, FT f x * conj (FT g x) = (∫ x, f x * g x : ℝ) := by
  have e : (fun x => inner ℂ ((𝓕 k.l2.toLp : Lp ℂ 2 (volume : Measure E)) x) ((𝓕 h.l2.toLp : Lp ℂ 2 (volume : Measure E)) x)) =ᵐ[volume] fun x => FT f x * conj (FT g x) := by
    filter_upwards [FT_ae h, FT_ae k] with x a b
    --> x : E;  a : ↑↑(𝓕 (MemLp.toLp (fun x => ↑(f x)) ⋯)) x = FT f x
    --> b : ↑↑(𝓕 (MemLp.toLp (fun x => ↑(g x)) ⋯)) x = FT g x  ⊢ … = FT f x * (starRingEnd ℂ) (FT g x)
    rw [a, b]; /-> ⊢ inner ℂ (FT g x) (FT f x) = FT f x * (starRingEnd ℂ) (FT g x) -/ rfl
  refine ⟨(L2.integrable_inner _ _).congr e, ?_⟩
  --> ⊢ ∫ (x : E), FT f x * (starRingEnd ℂ) (FT g x) = ↑(∫ (x : E), f x * g x)
  rw [← integral_congr_ae e, ← L2.inner_def, Lp.inner_fourier_eq, L2.inner_def, ← integral_complex_ofReal]
  --> ⊢ ∫ (a : E), inner ℂ (↑↑(MemLp.toLp (fun x => ↑(g x)) ⋯) a) (↑↑(MemLp.toLp (fun x => ↑(f x)) ⋯) a) = ∫ (x : E), ↑(f x * g x)
  refine integral_congr_ae ?_
  --> ⊢ (fun a => …) =ᵐ[volume] fun x => ↑(f x * g x)
  filter_upwards [h.l2.coeFn_toLp, k.l2.coeFn_toLp] with x a b
  --> x : E;  a : ↑↑(MemLp.toLp (fun x => ↑(f x)) ⋯) x = ↑(f x)
  --> b : ↑↑(MemLp.toLp (fun x => ↑(g x)) ⋯) x = ↑(g x)
  --> ⊢ inner ℂ (↑↑(MemLp.toLp (fun x => ↑(g x)) ⋯) x) (↑↑(MemLp.toLp (fun x => ↑(f x)) ⋯) x) = ↑(f x * g x)
  simp [a, b]
def hi (s : ℝ) (f g : E → ℝ) (x : E) : ℂ := (rexp (-(s * (4 * π ^ 2 * ‖x‖ ^ 2))) : ℝ) * (FT f x * conj (FT g x))
lemma hi_int {s} (hs : 0 ≤ s) {f g : E → ℝ} (h : BI f) (k : BI g) : Integrable (hi s f g) :=
  (planch h k).1.bdd_mul (c := 1) (by fun_prop) (.of_forall fun x => by rw [Complex.norm_real]; simp; /-> ⊢ 0 ≤ s * (4 * π ^ 2 * ‖x‖ ^ 2) -/ positivity)
def Hs (s : ℝ) (f g : E → ℝ) : ℂ := ∫ x, hi s f g x
lemma Hs_comm (s) (f g : E → ℝ) : Hs s f g = conj (Hs s g f) := by
  rw [Hs, Hs, ← integral_conj]; congr 1; ext; simp only [hi, map_mul, Complex.conj_ofReal, Complex.conj_conj]; /-> x✝ : E  ⊢ ↑(rexp (-(s * (4 * π ^ 2 * ‖x✝‖ ^ 2)))) * (FT f x✝ * (starRingEnd ℂ) (FT g x✝)) = ↑(rexp (-(s * (4 * π ^ 2 * ‖x✝‖ ^ 2)))) * ((starRingEnd ℂ) (FT g x✝) * FT f x✝) -/ ring
lemma FT_add {f g : E → ℝ} (h : BI f) (k : BI g) (x) : FT (fun x => f x + g x) x = FT f x + FT g x := by
  simp only [FT, Complex.ofReal_add]
  --> ⊢ 𝓕 (fun x => ↑(f x) + ↑(g x)) x = 𝓕 (fun x => ↑(f x)) x + 𝓕 (fun x => ↑(g x)) x
  exact congrFun (VectorFourier.fourierIntegral_add (L := innerₗ E) continuous_fourierChar continuous_inner h.1.ofReal k.1.ofReal) x
lemma FT_smul (c : ℝ) (f : E → ℝ) (x) : FT (fun x => c * f x) x = c * FT f x := by
  simp [FT, fourier_eq', ← integral_const_mul, mul_left_comm]
lemma Hs_add {s} (hs : 0 ≤ s) {f g u : E → ℝ} (h : BI f) (k : BI g) (l : BI u) : Hs s (fun x => f x + g x) u = Hs s f u + Hs s g u := by
  rw [Hs, Hs, Hs, ← integral_add (hi_int hs h l) (hi_int hs k l)]; /-> ⊢ ∫ (x : E), hi s (fun x => f x + g x) u x = ∫ (a : E), hi s f u a + hi s g u a -/ simp only [hi, FT_add h k, add_mul, mul_add]
lemma Hs_smul (s c : ℝ) (f u : E → ℝ) : Hs s (fun x => c * f x) u = c * Hs s f u := by
  rw [Hs, Hs, ← integral_const_mul]; congr 1; ext; simp only [hi, FT_smul]; /-> x✝ : E  ⊢ ↑(rexp (-(s * (4 * π ^ 2 * ‖x✝‖ ^ 2)))) * (↑c * FT f x✝ * (starRingEnd ℂ) (FT u x✝)) = ↑c * (↑(rexp (-(s * (4 * π ^ 2 * ‖x✝‖ ^ 2)))) * (FT f x✝ * (starRingEnd ℂ) (FT u x✝))) -/ ring
end Four
lemma FT1 (f : ℝ → ℝ) (t) : FT f t = ∫ x : ℝ, Complex.exp (-2 * π * x * t * Complex.I) * f x := by
  simp [FT, fourier_real_eq_integral_exp_smul]
lemma csq {a : ℝ} (h : 0 ≤ a) : (a : ℂ) ^ (1 / 2 : ℂ) = (√a : ℝ) := by
  rw [sqrt_eq_rpow, Complex.ofReal_cpow h]; /-> ⊢ ↑a ^ (1 / 2) = ↑a ^ ↑(1 / 2) -/ simp
lemma FTg {a} (h : 0 < a) (z t) : FT (g1 a z) t = √(π / a) * Complex.exp (-(π ^ 2 * t ^ 2 / a) - 2 * π * z * t * Complex.I) := by
  have := integral_cexp_quadratic (b := -a) (by simpa) (2 * a * z - 2 * π * t * Complex.I) (-a * z ^ 2)
  --> this : ∫ (x : ℝ), Complex.exp (-↑a * ↑x ^ 2 + (2 * ↑a * ↑z - 2 * ↑π * ↑t * Complex.I) * ↑x + -↑a * ↑z ^ 2) = (↑π / - -↑a) ^ (1 / 2) * Complex.exp (-↑a * ↑z ^ 2 - (2 * ↑a * ↑z - 2 * ↑π * ↑t * Complex.I) ^ 2 / (4 * -↑a))
  have k : (a : ℂ) ≠ 0 := mod_cast h.ne'
  rw [FT1, ← csq (by positivity)]
  --> ⊢ ∫ (x : ℝ), Complex.exp (-2 * ↑π * ↑x * ↑t * Complex.I) * ↑(g1 a z x) = ↑(π / a) ^ (1 / 2) * …
  convert this using 2
  --> ⊢ (fun x => …) = fun x => Complex.exp (-↑a * ↑x ^ 2 + (2 * ↑a * ↑z - 2 * ↑π * ↑t * Complex.I) * ↑x + -↑a * ↑z ^ 2)
  · ext x; simp [g1, ← Complex.exp_add]; /-> x : ℝ  ⊢ Complex.exp (-(2 * ↑π * ↑x * ↑t * Complex.I) + -(↑a * (↑x - ↑z) ^ 2)) = Complex.exp (-(↑a * ↑x ^ 2) + … + -(↑a * ↑z ^ 2)) -/ ring_nf
  --> ⊢ ↑(π / a) ^ (1 / 2) = (↑π / - -↑a) ^ (1 / 2)
  · simp
  --> ⊢ … = Complex.exp (-↑a * ↑z ^ 2 - (2 * ↑a * ↑z - 2 * ↑π * ↑t * Complex.I) ^ 2 / (4 * -↑a))
  · congr 1; field_simp; ring_nf; simp; /-> ⊢ -(↑π * ↑t * ↑a * ↑z * Complex.I * 8) - ↑π ^ 2 * ↑t ^ 2 * 4 = -(↑π * ↑t * ↑a * ↑z * Complex.I * 8) + -(↑π ^ 2 * ↑t ^ 2 * 4) -/ try ring
lemma Hs_g {s a} (hs : 0 ≤ s) (h : 0 < a) (z) {Y : ℝ → ℝ} (k : BI Y) :
    Hs s (g1 a z) Y = (√(1 / (1 + 4 * a * s)) * ∫ x, g1 (a / (1 + 4 * a * s)) z x * Y x : ℝ) := by
  have p : 0 < a / (1 + 4 * a * s) := by positivity
  have : √(π / a) = √(1 / (1 + 4 * a * s)) * √(π / (a / (1 + 4 * a * s))) := by
    rw [← sqrt_mul (by positivity)]; congr 1; /-> ⊢ π / a = 1 / (1 + 4 * a * s) * (π / (a / (1 + 4 * a * s))) -/ field_simp
  rw [Complex.ofReal_mul, ← (planch (g1_bi p z) k).2, ← integral_const_mul, Hs]
  --> ⊢ ∫ (x : ℝ), hi s (g1 a z) Y x = ∫ (a_1 : ℝ), ↑√(1 / (1 + 4 * a * s)) * (FT (g1 (a / (1 + 4 * a * s)) z) a_1 * (starRingEnd ℂ) (FT Y a_1))
  congr 1; ext t
  --> t : ℝ
  --> ⊢ hi s (g1 a z) Y t = ↑√(1 / (1 + 4 * a * s)) * (FT (g1 (a / (1 + 4 * a * s)) z) t * (starRingEnd ℂ) (FT Y t))
  rw [hi, FTg h, FTg p, this, norm_eq_abs, sq_abs]
  --> ⊢ ↑(rexp (-(s * (4 * π ^ 2 * t ^ 2)))) * (↑(√(1 / (1 + 4 * a * s)) * √(π / (a / (1 + 4 * a * s)))) * Complex.exp (-(↑π ^ 2 * ↑t ^ 2 / ↑a) - 2 * ↑π * ↑z * ↑t * Complex.I) * (starRingEnd ℂ) (FT Y t)) = ↑√(1 / (1 + 4 * a * s)) * (↑√(π / (a / (1 + 4 * a * s))) * Complex.exp (-(↑π ^ 2 * ↑t ^ 2 / ↑(a / (1 + 4 * a * s))) - 2 * ↑π * ↑z * ↑t * Complex.I) * (starRingEnd ℂ) (FT Y t))
  have k : (a : ℂ) ≠ 0 := mod_cast h.ne'
  push_cast
  --> ⊢ Complex.exp (-(↑s * (4 * ↑π ^ 2 * ↑t ^ 2))) * (↑√(1 / (1 + 4 * a * s)) * ↑√(π / (a / (1 + 4 * a * s))) * … * (starRingEnd ℂ) (FT Y t)) = ↑√(1 / (1 + 4 * a * s)) * (↑√(π / (a / (1 + 4 * a * s))) * Complex.exp (-(↑π ^ 2 * ↑t ^ 2 / (↑a / (1 + 4 * ↑a * ↑s))) - 2 * ↑π * ↑z * ↑t * Complex.I) * (starRingEnd ℂ) (FT Y t))
  rw [show (π ^ 2 * t ^ 2 / (a / (1 + 4 * a * s)) : ℂ) = π ^ 2 * t ^ 2 / a + s * (4 * π ^ 2 * t ^ 2) by field_simp]
  --> ⊢ … = ↑√(1 / (1 + 4 * a * s)) * (↑√(π / (a / (1 + 4 * a * s))) * Complex.exp (-(↑π ^ 2 * ↑t ^ 2 / ↑a + ↑s * (4 * ↑π ^ 2 * ↑t ^ 2)) - 2 * ↑π * ↑z * ↑t * Complex.I) * (starRingEnd ℂ) (FT Y t))
  simp only [Complex.exp_sub, neg_add, Complex.exp_add]; /-> ⊢ … * (… * (Complex.exp (-(↑π ^ 2 * ↑t ^ 2 / ↑a)) / Complex.exp (2 * ↑π * ↑z * ↑t * Complex.I)) * (starRingEnd ℂ) (FT Y t)) = ↑√(1 / (1 + 4 * a * s)) * (↑√(π / (a / (1 + 4 * a * s))) * (Complex.exp (-(↑π ^ 2 * ↑t ^ 2 / ↑a)) * Complex.exp (-(↑s * (4 * ↑π ^ 2 * ↑t ^ 2))) / Complex.exp (2 * ↑π * ↑z * ↑t * Complex.I)) * (starRingEnd ℂ) (FT Y t)) -/ ring
lemma Hs_sum {s} (hs : 0 ≤ s) {a} (h : 0 < a) (n c z) {Y : ℝ → ℝ} (k : BI Y) :
    Hs s (lob n a c z) Y = ∑ i ∈ range n, c i * Hs s (g1 a (z i)) Y := by
  unfold lob
  --> ⊢ Hs s (fun x => ∑ i ∈ range n, c i * g1 a (z i) x) Y = ∑ i ∈ range n, ↑(c i) * Hs s (g1 a (z i)) Y
  induction n with
  --> ⊢ Hs s (fun x => ∑ i ∈ range 0, c i * g1 a (z i) x) Y = ∑ i ∈ range 0, ↑(c i) * Hs s (g1 a (z i)) Y
  | zero => simpa using Hs_smul s 0 Y Y
  --> ih : Hs s (fun x => ∑ i ∈ range n, c i * g1 a (z i) x) Y = ∑ i ∈ range n, ↑(c i) * Hs s (g1 a (z i)) Y
  --> ⊢ Hs s (fun x => ∑ i ∈ range (n + 1), c i * g1 a (z i) x) Y = ∑ i ∈ range (n + 1), ↑(c i) * Hs s (g1 a (z i)) Y
  | succ n ih => simp only [sum_range_succ]; /-> ⊢ Hs s (fun x => ∑ i ∈ range n, c i * g1 a (z i) x + c n * g1 a (z n) x) Y = ∑ i ∈ range n, ↑(c i) * Hs s (g1 a (z i)) Y + ↑(c n) * Hs s (g1 a (z n)) Y -/ rw [Hs_add hs (BI.sum _ fun _ => (g1_bi h _).smul _) ((g1_bi h _).smul _) k, ih, Hs_smul]
lemma Hs_gg {s a b} (hs : 0 ≤ s) (h : 0 < a) (k : 0 < b) (z w) :
    Hs s (g1 b w) (g1 a z) = (√(π / (a + b + 4 * s * (a * b))) * g1 (a * b / (a + b + 4 * s * (a * b))) z w : ℝ) := by
  rw [Hs_g hs k _ (g1_bi h _), g1_ov (by positivity), ← mul_assoc, ← sqrt_mul (by positivity)]
  --> ⊢ ↑(√(1 / (1 + 4 * b * s) * (π / (b / (1 + 4 * b * s) + a))) * g1 (b / (1 + 4 * b * s) * a / (b / (1 + 4 * b * s) + a)) w z) = …
  unfold g1; /-> ⊢ ↑(… * rexp (-(b / (1 + 4 * b * s) * a / (b / (1 + 4 * b * s) + a) * (z - w) ^ 2))) = ↑(√(π / (a + b + 4 * s * (a * b))) * rexp (-(a * b / (a + b + 4 * s * (a * b)) * (w - z) ^ 2))) -/ congr 3 <;> field_simp <;> ring
def hll (s : ℝ) (n : ℕ) (a : ℝ) (c z : ℕ → ℝ) (m : ℕ) (b : ℝ) (d w : ℕ → ℝ) : ℝ :=
  √(π / (a + b + 4 * s * (a * b))) * ∑ i ∈ range n, c i * ∑ j ∈ range m, d j * g1 (a * b / (a + b + 4 * s * (a * b))) (z i) (w j)
lemma Hs_ll {s a b} (hs : 0 ≤ s) (h : 0 < a) (k : 0 < b) (n c z m d w) :
    Hs s (lob n a c z) (lob m b d w) = hll s n a c z m b d w := by
  rw [Hs_sum hs h _ _ _ (lob_N k ..).b]
  --> ⊢ ∑ i ∈ range n, ↑(c i) * Hs s (g1 a (z i)) (lob m b d w) = ↑(hll s n a c z m b d w)
  simp only [Hs_comm s (g1 _ _) (lob _ _ _ _), Hs_sum hs k _ _ _ (g1_bi h _), Hs_gg hs h k, hll, map_sum, map_mul, Complex.conj_ofReal, mul_sum]
  --> ⊢ ∑ x ∈ range n, ∑ i ∈ range m, ↑(c x) * (↑(d i) * ↑(√(π / (a + b + 4 * s * (a * b))) * g1 (a * b / (a + b + 4 * s * (a * b))) (z x) (w i))) = ↑(∑ x ∈ range n, ∑ i ∈ range m, √(π / (a + b + 4 * s * (a * b))) * (c x * (d i * g1 (a * b / (a + b + 4 * s * (a * b))) (z x) (w i))))
  push_cast
  --> ⊢ ∑ x ∈ range n, ∑ x_1 ∈ range m, ↑(c x) * (↑(d x_1) * (↑√(π / (a + b + 4 * s * (a * b))) * ↑(g1 (a * b / (a + b + 4 * s * (a * b))) (z x) (w x_1)))) = ∑ x ∈ range n, ∑ x_1 ∈ range m, ↑√(π / (a + b + 4 * s * (a * b))) * (↑(c x) * (↑(d x_1) * ↑(g1 (a * b / (a + b + 4 * s * (a * b))) (z x) (w x_1))))
  exact sc fun _ _ => sc fun _ _ => by ring
lemma Hs_0 {f g : ℝ → ℝ} (h : BI f) (k : BI g) : Hs 0 f g = (∫ x, f x * g x : ℝ) := by
  simp [Hs, hi, (planch h k).2]
def ind (l h : ℝ) : ℝ → ℝ := (Set.Ioc l h).indicator 1
lemma ind_bi (l h) : BI (ind l h) :=
  ⟨(integrable_indicator_iff measurableSet_Ioc).2 (continuous_const.integrableOn_Ioc), 1, fun x => by
    --> ⊢ |ind l h x| ≤ 1
    unfold ind Set.indicator; /-> ⊢ |if x ∈ Set.Ioc l h then 1 x else 0| ≤ 1 -/ split_ifs <;> simp⟩
lemma int_ind {l h} (k : l ≤ h) (f : ℝ → ℝ) : ∫ x, f x * ind l h x = ∫ x in l..h, f x := by
  rw [intervalIntegral.integral_of_le k, ← integral_indicator measurableSet_Ioc]; /-> ⊢ ∫ (x : ℝ), f x * ind l h x = ∫ (x : ℝ), (Set.Ioc l h).indicator f x ∂volume -/ simp [ind, Set.indicator]
lemma ftc {l h} (k : l ≤ h) {f F : ℝ → ℝ} (c : Continuous f) (d : ∀ x, HasDerivAt F (f x) x) : ∫ x, f x * ind l h x = F h - F l := by
  rw [int_ind k, intervalIntegral.integral_eq_sub_of_hasDerivAt (fun x _ => d x) (c.intervalIntegrable _ _)]
lemma erf_d (x) : HasDerivAt Numerics.erf (2 / √π * exp (-x ^ 2)) x :=
  ((by fun_prop : Continuous fun t : ℝ => exp (-t ^ 2)).integral_hasStrictDerivAt 0 x).hasDerivAt.const_mul _
@[fun_prop] lemma erf_c : Continuous Numerics.erf := continuous_iff_continuousAt.2 fun x => (erf_d x).continuousAt
lemma erf_d2 {a} (h : 0 < a) (z x) : HasDerivAt (fun x => Numerics.erf (√a * (x - z))) (2 / √π * √a * g1 a z x) x :=
  ((erf_d _).comp x (((hasDerivAt_id x).sub_const z).const_mul √a)).congr_deriv (by simp [g1, mul_pow, h.le]; /-> ⊢ 2 / √π * rexp (-(a * (x - z) ^ 2)) * √a = 2 / √π * √a * rexp (-(a * (x - z) ^ 2)) -/ ring)
lemma g_ind {a l h} (p : 0 < a) (k : l ≤ h) (z) : ∫ x, g1 a z x * ind l h x = √(π / a) / 2 * (Numerics.erf (√a * (h - z)) - Numerics.erf (√a * (l - z))) := by
  rw [mul_sub]
  --> ⊢ ∫ (x : ℝ), g1 a z x * ind l h x = √(π / a) / 2 * Numerics.erf (√a * (h - z)) - √(π / a) / 2 * Numerics.erf (√a * (l - z))
  exact ftc k (g1_c _ _) fun x => ((erf_d2 p z x).const_mul _).congr_deriv (by rw [sqrt_div pi_pos.le]; /-> x : ℝ  ⊢ √π / √a / 2 * (2 / √π * √a * g1 a z x) = g1 a z x -/ field_simp)
def cum (s : ℝ) (n : ℕ) (a : ℝ) (c z : ℕ → ℝ) (x : ℝ) := √(π / a) / 2 * ∑ i ∈ range n, c i * Numerics.erf (√(a / (1 + 4 * a * s)) * (x - z i))
lemma Hs_li {s a l h} (hs : 0 ≤ s) (p : 0 < a) (k : l ≤ h) (n c z) :
    Hs s (lob n a c z) (ind l h) = (cum s n a c z h - cum s n a c z l : ℝ) := by
  have q : 0 < a / (1 + 4 * a * s) := by positivity
  have : √(π / a) = √(1 / (1 + 4 * a * s)) * √(π / (a / (1 + 4 * a * s))) := by
    rw [← sqrt_mul (by positivity)]; congr 1; field_simp
  simp only [Hs_sum hs p _ _ _ (ind_bi ..), Hs_g hs p _ (ind_bi ..), g_ind q k, cum, mul_sum, ← sum_sub_distrib, this]
  push_cast; exact sc fun _ _ => by ring
def Psi (s u : ℝ) : ℝ := if s = 0 then |u| / 2 else u / 2 * Numerics.erf (√(1 / (4 * s)) * u) + exp (-(1 / (4 * s) * u ^ 2)) / (2 * √π * √(1 / (4 * s)))
lemma Hs_conv {s} (hs : 0 < s) {X Y : ℝ → ℝ} (h : BI X) (k : BI Y) :
    Hs s X Y = (∫ x, (√(1 / (4 * s)) / √π * ∫ y, g1 (1 / (4 * s)) x y * Y y) * X x : ℝ) := by
  have p : 0 < s * (4 * π ^ 2) := by positivity
  have gi : Integrable fun t => (g1 (s * (4 * π ^ 2)) 0 t : ℂ) := (g1_bi p 0).1.ofReal
  have c : Continuous (FT Y) := VectorFourier.fourierIntegral_continuous continuous_fourierChar continuous_inner k.1.ofReal
  have i := gi.mul_bdd (g := fun t => conj (FT Y t)) (Complex.continuous_conj.comp c).aestronglyMeasurable
    (.of_forall fun t => (RCLike.norm_conj _).le.trans (VectorFourier.norm_fourierIntegral_le_integral_norm ..))
  --> i : Integrable (fun x => ↑(g1 (s * (4 * π ^ 2)) 0 x) * (starRingEnd ℂ) (FT Y x)) volume
  refine Eq.trans ?_ ((flipF h.1.ofReal i).trans ?_)
  --> ⊢ Hs s X Y = ∫ (x : ℝ), 𝓕 (fun x => ↑(X x)) x * (↑(g1 (s * (4 * π ^ 2)) 0 x) * (starRingEnd ℂ) (FT Y x))
  · unfold Hs; congr 1; ext t; simp [hi, g1, FT]; /-> t : ℝ  ⊢ Complex.exp (-(↑s * (4 * ↑π ^ 2 * ↑t ^ 2))) * (𝓕 (fun x => ↑(X x)) t * (starRingEnd ℂ) (𝓕 (fun x => ↑(Y x)) t)) = 𝓕 (fun x => ↑(X x)) t * (Complex.exp (-(↑s * (4 * ↑π ^ 2) * ↑t ^ 2)) * (starRingEnd ℂ) (𝓕 (fun x => ↑(Y x)) t)) -/ ring_nf
  --> ⊢ ∫ (x : ℝ), ↑(X x) * 𝓕 (fun x => ↑(g1 (s * (4 * π ^ 2)) 0 x) * (starRingEnd ℂ) (FT Y x)) x = …
  rw [← integral_complex_ofReal]; congr 1; ext x
  --> x : ℝ
  --> ⊢ ↑(X x) * 𝓕 (fun x => ↑(g1 (s * (4 * π ^ 2)) 0 x) * (starRingEnd ℂ) (FT Y x)) x = ↑((√(1 / (4 * s)) / √π * ∫ (y : ℝ), g1 (1 / (4 * s)) x y * Y y) * X x)
  rw [Complex.ofReal_mul, mul_comm]; congr 1
  --> ⊢ 𝓕 (fun x => ↑(g1 (s * (4 * π ^ 2)) 0 x) * (starRingEnd ℂ) (FT Y x)) x = ↑(√(1 / (4 * s)) / √π * ∫ (y : ℝ), g1 (1 / (4 * s)) x y * Y y)
  have j := gi.bdd_mul (f := fun t : ℝ => Complex.exp (2 * π * t * x * Complex.I)) (c := 1) (by fun_prop) (.of_forall fun t => by simp [Complex.norm_exp])
  --> j : Integrable (fun x_1 => Complex.exp (2 * ↑π * ↑x_1 * ↑x * Complex.I) * ↑(g1 (s * (4 * π ^ 2)) 0 x_1)) volume
  apply (starRingEnd ℂ).injective
  --> ⊢ (starRingEnd ℂ) (𝓕 … x) = (starRingEnd ℂ) …
  rw [Complex.conj_ofReal, fourier_real_eq_integral_exp_smul, ← integral_conj, ← integral_const_mul, ← integral_complex_ofReal]
  --> ⊢ ∫ (x_1 : ℝ), (starRingEnd ℂ) (Complex.exp (↑(-2 * π * x_1 * x) * Complex.I) • (↑(g1 (s * (4 * π ^ 2)) 0 x_1) * (starRingEnd ℂ) (FT Y x_1))) = ∫ (x_1 : ℝ), ↑(√(1 / (4 * s)) / √π * (g1 (1 / (4 * s)) x x_1 * Y x_1))
  refine Eq.trans ?_ ((flipF j k.1.ofReal).symm.trans ?_)
  --> ⊢ … = ∫ (x_1 : ℝ), Complex.exp (2 * ↑π * ↑x_1 * ↑x * Complex.I) * ↑(g1 (s * (4 * π ^ 2)) 0 x_1) * 𝓕 (fun x => ↑(Y x)) x_1
  · congr 1; ext t; /-> t : ℝ  ⊢ (starRingEnd ℂ) (Complex.exp (↑(-2 * π * t * x) * Complex.I) • (↑(g1 (s * (4 * π ^ 2)) 0 t) * (starRingEnd ℂ) (FT Y t))) = Complex.exp (2 * ↑π * ↑t * ↑x * Complex.I) * ↑(g1 (s * (4 * π ^ 2)) 0 t) * 𝓕 (fun x => ↑(Y x)) t -/ simp [← Complex.exp_conj, map_ofNat, FT, mul_assoc]
  --> ⊢ ∫ (x_1 : ℝ), 𝓕 (fun x_2 => Complex.exp (2 * ↑π * ↑x_2 * ↑x * Complex.I) * ↑(g1 (s * (4 * π ^ 2)) 0 x_2)) x_1 * ↑(Y x_1) = …
  congr 1; ext y
  --> y : ℝ
  --> ⊢ 𝓕 (fun x_1 => Complex.exp (2 * ↑π * ↑x_1 * ↑x * Complex.I) * ↑(g1 (s * (4 * π ^ 2)) 0 x_1)) y * ↑(Y y) = ↑(√(1 / (4 * s)) / √π * (g1 (1 / (4 * s)) x y * Y y))
  rw [← mul_assoc (_ / _), Complex.ofReal_mul]; congr 1
  --> ⊢ … = ↑(√(1 / (4 * s)) / √π * g1 (1 / (4 * s)) x y)
  trans FT (g1 (s * (4 * π ^ 2)) 0) (y - x)
  --> ⊢ … = FT (g1 (s * (4 * π ^ 2)) 0) (y - x)
  · rw [FT1, fourier_real_eq_integral_exp_smul]; congr 1; ext t
    --> t : ℝ
    --> ⊢ Complex.exp (↑(-2 * π * t * y) * Complex.I) • (Complex.exp (2 * ↑π * ↑t * ↑x * Complex.I) * ↑(g1 (s * (4 * π ^ 2)) 0 t)) = Complex.exp (-2 * ↑π * ↑t * ↑(y - x) * Complex.I) * ↑(g1 (s * (4 * π ^ 2)) 0 t)
    rw [smul_eq_mul, ← mul_assoc, ← Complex.exp_add]; push_cast; /-> ⊢ Complex.exp (-2 * ↑π * ↑t * ↑y * Complex.I + 2 * ↑π * ↑t * ↑x * Complex.I) * ↑(g1 (s * (4 * π ^ 2)) 0 t) = Complex.exp (-2 * ↑π * ↑t * (↑y - ↑x) * Complex.I) * ↑(g1 (s * (4 * π ^ 2)) 0 t) -/ ring_nf
  --> ⊢ FT (g1 (s * (4 * π ^ 2)) 0) (y - x) = ↑(√(1 / (4 * s)) / √π * g1 (1 / (4 * s)) x y)
  rw [FTg p, ← sqrt_div (by positivity), g1]; push_cast
  --> ⊢ ↑√(π / (s * (4 * π ^ 2))) * Complex.exp (-(↑π ^ 2 * (↑y - ↑x) ^ 2 / (↑s * (4 * ↑π ^ 2))) - 2 * ↑π * 0 * (↑y - ↑x) * Complex.I) = ↑√(1 / (4 * s) / π) * Complex.exp (-(1 / (4 * ↑s) * (↑y - ↑x) ^ 2))
  congr 2
  --> ⊢ √(π / (s * (4 * π ^ 2))) = √(1 / (4 * s) / π)
  · congr 1; /-> ⊢ π / (s * (4 * π ^ 2)) = 1 / (4 * s) / π -/ field_simp
  --> ⊢ … - 2 * ↑π * 0 * (↑y - ↑x) * Complex.I = -(1 / (4 * ↑s) * (↑y - ↑x) ^ 2)
  · field_simp; /-> ⊢ (↑y - ↑x) * (-((↑y - ↑x) / ↑s) - ↑π * 4 * 2 * 0 * Complex.I) = -((↑y - ↑x) ^ 2 / ↑s) -/ ring
lemma erf_neg (x) : Numerics.erf (-x) = -Numerics.erf x := by
  have := intervalIntegral.integral_comp_neg (a := x) (b := 0) fun t => exp (-t ^ 2)
  --> this : ∫ (x : ℝ) in x..0, rexp (-(-x) ^ 2) = ∫ (x : ℝ) in -0..-x, rexp (-x ^ 2)
  simp only [neg_zero, neg_sq] at this
  --> this : ∫ (x : ℝ) in x..0, rexp (-x ^ 2) = ∫ (x : ℝ) in 0..-x, rexp (-x ^ 2)
  rw [Numerics.erf, ← this, intervalIntegral.integral_symm]; /-> ⊢ 2 / √π * -∫ (x : ℝ) in 0..x, rexp (-x ^ 2) = -Numerics.erf x -/ simp [Numerics.erf]
lemma Hs_ii {s l h l' h'} (hs : 0 ≤ s) (k : l ≤ h) (k' : l' ≤ h') :
    Hs s (ind l h) (ind l' h') = (Psi s (h - l') - Psi s (h - h') - (Psi s (l - l') - Psi s (l - h')) : ℝ) := by
  rcases hs.eq_or_lt with rfl | p
  --> hs : 0 ≤ 0
  --> ⊢ Hs 0 (ind l h) (ind l' h') = ↑(Psi 0 (h - l') - Psi 0 (h - h') - (Psi 0 (l - l') - Psi 0 (l - h')))
  · rw [Hs_0 (ind_bi ..) (ind_bi ..), Complex.ofReal_inj]
    --> ⊢ ∫ (x : ℝ), ind l h x * ind l' h' x = Psi 0 (h - l') - Psi 0 (h - h') - (Psi 0 (l - l') - Psi 0 (l - h'))
    have ii (x : ℝ) : ind l h x * ind l' h' x = ind (max l l') (min h h') x := by
      simp only [ind, ← Set.Ioc_inter_Ioc, Set.inter_indicator_one]; /-> ⊢ (Set.Ioc l h).indicator 1 x * (Set.Ioc l' h').indicator 1 x = ((Set.Ioc l h).indicator 1 * (Set.Ioc l' h').indicator 1) x -/ rfl
    simp only [ii]; simp [ind, Psi, integral_indicator_one]; /-> ⊢ max (min h h' - max l l') 0 = |h - l'| / 2 - |h - h'| / 2 - (|l - l'| / 2 - |l - h'| / 2) -/ grind
  --> p : 0 < s
  have q : 0 < 1 / (4 * s) := by positivity
  rw [Hs_conv p (ind_bi ..) (ind_bi ..)]; congr 1
  --> ⊢ ∫ (x : ℝ), (√(1 / (4 * s)) / √π * ∫ (y : ℝ), g1 (1 / (4 * s)) x y * ind l' h' y) * ind l h x = Psi s (h - l') - Psi s (h - h') - (Psi s (l - l') - Psi s (l - h'))
  simp only [g_ind q k', Psi, if_neg p.ne']
  generalize 1 / (4 * s) = a at *
  --> a : ℝ;  q : 0 < a  ⊢ (long)
  have d (z x) : HasDerivAt (fun x => (x - z) / 2 * Numerics.erf (√a * (x - z)) + g1 a z x / (2 * √π * √a)) (-Numerics.erf (√a * (z - x)) / 2) x :=
    (((((hasDerivAt_id x).sub_const z).div_const 2).mul (erf_d2 q z x)).add ((g1_d a z x).div_const _)).congr_deriv (by
      --> z x : ℝ
      --> ⊢ 1 / 2 * Numerics.erf (√a * (x - z)) + (id x - z) / 2 * (2 / √π * √a * g1 a z x) + g1' a z x / (2 * √π * √a) = -Numerics.erf (√a * (z - x)) / 2
      rw [← erf_neg, ← mul_neg, neg_sub]; simp only [g1', id]; field_simp; /-> ⊢ √a * (Numerics.erf (√a * (x - z)) * √π + 2 * √a * (x - z) * g1 a z x) + -(2 * (x - z) * g1 a z x * a) = √a * Numerics.erf (√a * (x - z)) * √π -/ linear_combination 2 * (x - z) * g1 a z x * sq_sqrt q.le)
  exact ftc k (by fun_prop) fun x => ((d l' x).sub (d h' x)).congr_deriv (by rw [sqrt_div pi_pos.le]; field_simp; /-> x : ℝ  ⊢ -Numerics.erf (√a * (l' - x)) - -Numerics.erf (√a * (h' - x)) = Numerics.erf (√a * (h' - x)) - Numerics.erf (√a * (l' - x)) -/ ring)
lemma FT_T3 {X} (h : BI3 X) (t : Space) : FT (T3 X).f t = FT (X 0) (t 0) * FT (X 1) (t 1) * FT (X 2) (t 2) := by
  simp only [FT1]; rw [← int3, FT, fourier_eq', T3_f h]; congr 1; ext x
  --> x : Space
  --> ⊢ Complex.exp (↑(-2 * π * inner ℝ x t) * Complex.I) • ↑((fun x => X 0 (x.ofLp 0) * X 1 (x.ofLp 1) * X 2 (x.ofLp 2)) x) = Complex.exp (-2 * ↑π * ↑(x.ofLp 0) * ↑(t.ofLp 0) * Complex.I) * ↑(X 0 (x.ofLp 0)) * (Complex.exp (-2 * ↑π * ↑(x.ofLp 1) * ↑(t.ofLp 1) * Complex.I) * ↑(X 1 (x.ofLp 1))) * (Complex.exp (-2 * ↑π * ↑(x.ofLp 2) * ↑(t.ofLp 2) * Complex.I) * ↑(X 2 (x.ofLp 2)))
  simp [PiLp.inner_apply, Fin.sum_univ_three, mul_add, add_mul, Complex.exp_add]; ring_nf
lemma Hs_T3 {X Y} (h : BI3 X) (k : BI3 Y) (s) : Hs s (T3 X).f (T3 Y).f = Hs s (X 0) (Y 0) * Hs s (X 1) (Y 1) * Hs s (X 2) (Y 2) := by
  unfold Hs; rw [← int3]; congr 1; ext x
  --> x : Space
  --> ⊢ hi s (↑(T3 X)) (↑(T3 Y)) x = hi s (X 0) (Y 0) (x.ofLp 0) * hi s (X 1) (Y 1) (x.ofLp 1) * hi s (X 2) (Y 2) (x.ofLp 2)
  simp only [hi, FT_T3 h, FT_T3 k, nsq, mul_add, neg_add, exp_add, map_mul, Complex.ofReal_mul, norm_eq_abs, sq_abs]; ring
lemma Hs_re (s) (u v : V) : (Hs s u.f v.f).re = (Hs s v.f u.f).re := by rw [Hs_comm]; /-> ⊢ ((starRingEnd ℂ) (Hs s ↑v ↑u)).re = (Hs s ↑v ↑u).re -/ rfl
lemma Hs_ra (s : ℝ) (a b c : V) : (Hs |s| (a + b).f c.f).re = (Hs |s| a.f c.f).re + (Hs |s| b.f c.f).re := congrArg Complex.re (Hs_add (abs_nonneg s) a.bi b.bi c.bi)
lemma Hs_rs (s a : ℝ) (b c : V) : (Hs s (a • b).f c.f).re = a • (Hs s b.f c.f).re := (congrArg Complex.re (Hs_smul s a b.f c.f)).trans (by simp)
def HB (s : ℝ) : V →ₗ[ℝ] V →ₗ[ℝ] ℝ := LinearMap.mk₂ ℝ (fun u v => (Hs |s| u.f v.f).re) (Hs_ra s) (Hs_rs _)
  (fun a b c => by simp only [Hs_re _ a, Hs_ra]) (fun a b c => by simp only [Hs_re _ b, Hs_rs])
def GG (n : ℕ) (w s : ℕ → ℝ) : V →ₗ[ℝ] V →ₗ[ℝ] ℝ := ∑ m ∈ range n, w m • HB (s m)
lemma GG_def (n w s u v) : GG n w s u v = ∑ m ∈ range n, w m * (Hs |s m| u.f v.f).re := by simp [GG, HB]
lemma GG_comm (n w s u v) : GG n w s u v = GG n w s v u := by simp only [GG_def, Hs_re]
lemma GG_mi (n w s u v) : GG n w s (mi u) v = GG n w s u (mi v) := by
  have (u : V) (x) : FT (mi u).f x = FT u.f (σ x) := fourier_comp_linearIsometry σ (fun x => (u x : ℂ)) x
  simp only [GG_def]; refine sc fun m _ => ?_
  --> m : ℕ;  x✝ : m < n  ⊢ w m * (Hs |s m| ↑(mi u) ↑v).re = w m * (Hs |s m| ↑u ↑(mi v)).re
  congr 2
  --> ⊢ Hs |s m| ↑(mi u) ↑v = Hs |s m| ↑u ↑(mi v)
  rw [Hs, ← σ.measurePreserving.integral_comp σ.toHomeomorph.measurableEmbedding]
  --> ⊢ ∫ (x : Space), hi |s m| (↑(mi u)) (↑v) (σ x) ∂volume = Hs |s m| ↑u ↑(mi v)
  simp only [Hs, hi, this, σσ, σ.norm_map]
lemma FT_D {u} (h : u ∈ Ni) (d t) : FT (D d u).f t = 2 * π * Complex.I * t d * FT u.f t := by
  have e (x : Space) := (((Complex.ofRealCLM.comp (innerSL ℝ t)).hasFDerivAt (x := x)).const_mul (-2 * π * Complex.I : ℂ)).cexp
  --> e : ∀ (x : Space), HasFDerivAt (fun x => Complex.exp (-2 * ↑π * Complex.I * (Complex.ofRealCLM ∘SL (innerSL ℝ) t) x)) (Complex.exp (-2 * ↑π * Complex.I * (Complex.ofRealCLM ∘SL (innerSL ℝ) t) x) • (-2 * ↑π * Complex.I) • Complex.ofRealCLM ∘SL (innerSL ℝ) t) x
  have k (x) := Complex.ofRealCLM.hasFDerivAt.comp x (h.1.differentiable one_ne_zero x).hasFDerivAt
  --> k : ∀ (x : Space), HasFDerivAt (⇑Complex.ofRealCLM ∘ ↑u) (Complex.ofRealCLM ∘SL fderiv ℝ (↑u) x) x
  have i (v : V) : Integrable fun x => Complex.exp (-2 * π * Complex.I * inner ℝ t x) * v x :=
    v.bi.1.ofReal.bdd_mul (c := 1) (by fun_prop) (.of_forall fun t => by simp [Complex.norm_exp])
  have f (v : V) : FT v.f t = ∫ x, Complex.exp (-2 * π * Complex.I * inner ℝ t x) * v x := by
    rw [FT, fourier_eq']; congr 1; ext; rw [real_inner_comm]; simp only [smul_eq_mul]; push_cast; /-> ⊢ Complex.exp (-2 * ↑π * ↑(inner ℝ t x✝) * Complex.I) * ↑(↑v x✝) = Complex.exp (-2 * ↑π * Complex.I * ↑(inner ℝ t x✝)) * ↑(↑v x✝) -/ ring_nf
  have := integral_bilinear_hasFDerivAt_right_eq_neg_left_of_integrable (μ := volume) (B := ContinuousLinearMap.mul ℝ ℂ) (v := ee d) ?_ ?_ ?_ (fun x _ => e x) (fun x _ => k x)
  --> this : ∫ (x : Space), ((ContinuousLinearMap.mul ℝ ℂ) (Complex.exp (-2 * ↑π * Complex.I * (Complex.ofRealCLM ∘SL (innerSL ℝ) t) x))) ((Complex.ofRealCLM ∘SL fderiv ℝ (↑u) x) (ee d)) = -∫ (x : Space), ((ContinuousLinearMap.mul ℝ ℂ) ((Complex.exp (-2 * ↑π * Complex.I * (Complex.ofRealCLM ∘SL (innerSL ℝ) t) x) • (-2 * ↑π * Complex.I) • Complex.ofRealCLM ∘SL (innerSL ℝ) t) (ee d))) ((⇑Complex.ofRealCLM ∘ ↑u) x)
  · rw [f, f, D_f h]; refine this.trans ?_
    --> ⊢ -∫ (x : Space), ((ContinuousLinearMap.mul ℝ ℂ) ((Complex.exp (-2 * ↑π * Complex.I * (Complex.ofRealCLM ∘SL (innerSL ℝ) t) x) • (-2 * ↑π * Complex.I) • Complex.ofRealCLM ∘SL (innerSL ℝ) t) (ee d))) ((⇑Complex.ofRealCLM ∘ ↑u) x) = 2 * ↑π * Complex.I * ↑(t.ofLp d) * ∫ (x : Space), Complex.exp (-2 * ↑π * Complex.I * ↑(inner ℝ t x)) * ↑(↑u x)
    rw [← integral_neg, ← integral_const_mul]; congr 1; ext; simp [ee, EuclideanSpace.inner_single_right]; /-> ⊢ Complex.exp (-(2 * ↑π * Complex.I * ↑(inner ℝ t x✝))) * (2 * ↑π * Complex.I * ↑(t.ofLp d)) * ↑(↑u x✝) = 2 * ↑π * Complex.I * ↑(t.ofLp d) * (Complex.exp (-(2 * ↑π * Complex.I * ↑(inner ℝ t x✝))) * ↑(↑u x✝)) -/ ring
  --> ⊢ Integrable (fun x => ((ContinuousLinearMap.mul ℝ ℂ) ((Complex.exp (-2 * ↑π * Complex.I * (Complex.ofRealCLM ∘SL (innerSL ℝ) t) x) • (-2 * ↑π * Complex.I) • Complex.ofRealCLM ∘SL (innerSL ℝ) t) (ee d))) ((⇑Complex.ofRealCLM ∘ ↑u) x)) volume
  · refine ((i u).const_mul (-2 * π * Complex.I * inner ℝ t (ee d))).congr (.of_forall fun x => ?_); simp; /-> x : Space  ⊢ 2 * ↑π * Complex.I * ↑(inner ℝ t (ee d)) * (Complex.exp (-(2 * ↑π * Complex.I * ↑(inner ℝ t x))) * ↑(↑u x)) = Complex.exp (-(2 * ↑π * Complex.I * ↑(inner ℝ t x))) * (2 * ↑π * Complex.I * ↑(inner ℝ t (ee d))) * ↑(↑u x) -/ ring
  --> ⊢ Integrable (fun x => ((ContinuousLinearMap.mul ℝ ℂ) (Complex.exp (-2 * ↑π * Complex.I * (Complex.ofRealCLM ∘SL (innerSL ℝ) t) x))) ((Complex.ofRealCLM ∘SL fderiv ℝ (↑u) x) (ee d))) volume
  · have := i (D d u); /-> this : Integrable (fun x => Complex.exp (-2 * ↑π * Complex.I * ↑(inner ℝ t x)) * ↑(↑((D d) u) x)) volume -/ rwa [D_f h] at this
  --> ⊢ Integrable (fun x => ((ContinuousLinearMap.mul ℝ ℂ) (Complex.exp (-2 * ↑π * Complex.I * (Complex.ofRealCLM ∘SL (innerSL ℝ) t) x))) ((⇑Complex.ofRealCLM ∘ ↑u) x)) volume
  · exact i u
lemma green {n w s} {τ κ : ℝ} (ht : 0 < τ) (hk : 0 < κ) (hs : ∀ m < n, 0 ≤ s m)
    (H : ∀ P, 0 ≤ P → 1 / (τ * P + κ) ≤ ∑ m ∈ range n, w m * exp (-(s m * P))) (R : V) {u} (h : u ∈ Ni) :
    2 * ip R u ≤ SS τ κ u u + GG n w s R R := by
  let I (f : Space → ℝ) (a : ℝ) := Integrable f ∧ ∫ x, f x = a
  have ad {f g a b} (p : I f a) (q : I g b) : I (fun x => f x + g x) (a + b) := ⟨p.1.add q.1, by rw [integral_add p.1 q.1, p.2, q.2]⟩
  have sm {f a} (c : ℝ) (p : I f a) : I (fun x => c * f x) (c * a) := ⟨p.1.const_mul c, by rw [integral_const_mul, p.2]⟩
  have p (u v : V) : I (fun x => (FT u.f x * conj (FT v.f x)).re) (ip u v) :=
    ⟨(planch u.bi v.bi).1.re, (integral_re (planch u.bi v.bi).1).trans (congrArg Complex.re (planch u.bi v.bi).2)⟩
  have q (m) := sm (w m) ⟨(hi_int (abs_nonneg (s m)) R.bi R.bi).re, integral_re (hi_int (abs_nonneg (s m)) R.bi R.bi)⟩
  --> q : ∀ (m : ℕ), I (fun x => w m * RCLike.re (hi |s m| (↑R) (↑R) x)) (w m * RCLike.re (∫ (x : Space), hi |s m| (↑R) (↑R) x))
  have q : I _ _ := ⟨integrable_finsetSum (range n) fun m _ => (q m).1, (integral_finsetSum _ fun m _ => (q m).1).trans (sc fun m _ => (q m).2)⟩
  --> q : I (fun a => ∑ i ∈ range n, w i * RCLike.re (hi |s i| (↑R) (↑R) a)) (∑ i ∈ range n, w i * RCLike.re (∫ (x : Space), hi |s i| (↑R) (↑R) x))
  have d (d) := p (D d u) (D d u)
  --> d : ∀ (d : Fin 3), I (fun x => (FT (↑((D d) u)) x * (starRingEnd ℂ) (FT (↑((D d) u)) x)).re) ((ip ((D d) u)) ((D d) u))
  have a := sm 2 (p R u)
  --> a : I (fun x => 2 * (FT (↑R) x * (starRingEnd ℂ) (FT (↑u) x)).re) (2 * (ip R) u)
  have b := ad (ad (sm τ (ad (ad (d 0) (d 1)) (d 2))) (sm κ (p u u))) q
  rw [SS_def, KK_def, Fin.sum_univ_three, GG_def]
  --> ⊢ 2 * (ip R) u ≤ τ * ((ip ((D 0) u)) ((D 0) u) + (ip ((D 1) u)) ((D 1) u) + (ip ((D 2) u)) ((D 2) u)) + κ * (ip u) u + ∑ m ∈ range n, w m * (Hs |s m| ↑R ↑R).re
  refine a.2.ge.trans ((integral_mono a.1 b.1 fun x => ?_).trans b.2.le)
  --> x : Space
  --> ⊢ 2 * (FT (↑R) x * (starRingEnd ℂ) (FT (↑u) x)).re ≤ τ * ((FT (↑((D 0) u)) x * (starRingEnd ℂ) (FT (↑((D 0) u)) x)).re + (FT (↑((D 1) u)) x * (starRingEnd ℂ) (FT (↑((D 1) u)) x)).re + (FT (↑((D 2) u)) x * (starRingEnd ℂ) (FT (↑((D 2) u)) x)).re) + κ * (FT (↑u) x * (starRingEnd ℂ) (FT (↑u) x)).re + ∑ i ∈ range n, w i * RCLike.re (hi |s i| (↑R) (↑R) x)
  have P0 : 0 ≤ 4 * π ^ 2 * ‖x‖ ^ 2 := by positivity
  have P1 : 0 < τ * (4 * π ^ 2 * ‖x‖ ^ 2) + κ := by positivity
  have := mul_le_mul_of_nonneg_right (H _ P0) (Complex.normSq_nonneg (FT R.f x))
  --> this : 1 / (τ * (4 * π ^ 2 * ‖x‖ ^ 2) + κ) * Complex.normSq (FT (↑R) x) ≤ (∑ m ∈ range n, w m * rexp (-(s m * (4 * π ^ 2 * ‖x‖ ^ 2)))) * Complex.normSq (FT (↑R) x)
  have am {c : ℝ} (h : 0 < c) (a b : ℝ) : 2 * a * b ≤ c * b ^ 2 + 1 / c * a ^ 2 := by
    field_simp; /-> ⊢ 2 * a * b * c ≤ b ^ 2 * c ^ 2 + a ^ 2 -/ nlinarith [sq_nonneg (c * b - a)]
  have a1 := am P1 (FT R.f x).re (FT u.f x).re
  --> a1 : 2 * (FT (↑R) x).re * (FT (↑u) x).re ≤ (τ * (4 * π ^ 2 * ‖x‖ ^ 2) + κ) * (FT (↑u) x).re ^ 2 + 1 / (τ * (4 * π ^ 2 * ‖x‖ ^ 2) + κ) * (FT (↑R) x).re ^ 2
  have a2 := am P1 (FT R.f x).im (FT u.f x).im
  --> a2 : 2 * (FT (↑R) x).im * (FT (↑u) x).im ≤ (τ * (4 * π ^ 2 * ‖x‖ ^ 2) + κ) * (FT (↑u) x).im ^ 2 + 1 / (τ * (4 * π ^ 2 * ‖x‖ ^ 2) + κ) * (FT (↑R) x).im ^ 2
  rw [sum_mul, sc (g := fun m => w m * RCLike.re (hi |s m| R.f R.f x)) fun m hm => by
    --> this : … ≤ ∑ i ∈ range n, w i * rexp (-(s i * (4 * π ^ 2 * ‖x‖ ^ 2))) * Complex.normSq (FT (↑R) x)
    --> m : ℕ;  hm : m < n
    --> ⊢ w m * rexp (-(s m * (4 * π ^ 2 * ‖x‖ ^ 2))) * Complex.normSq (FT (↑R) x) = w m * RCLike.re (hi |s m| (↑R) (↑R) x)
    rw [hi, abs_of_nonneg (hs m hm), Complex.mul_conj, ← Complex.ofReal_mul, mul_assoc]; rfl] at this
  --> this : … ≤ ∑ i ∈ range n, w i * RCLike.re (hi |s i| (↑R) (↑R) x)
  refine le_trans ?_ (add_le_add le_rfl this)
  --> ⊢ … ≤ … + 1 / (τ * (4 * π ^ 2 * ‖x‖ ^ 2) + κ) * Complex.normSq (FT (↑R) x)
  rw [nsq] at a1 a2 ⊢
  --> a1 : 2 * (FT (↑R) x).re * (FT (↑u) x).re ≤ (τ * (4 * π ^ 2 * (x.ofLp 0 ^ 2 + x.ofLp 1 ^ 2 + x.ofLp 2 ^ 2)) + κ) * (FT (↑u) x).re ^ 2 + 1 / (τ * (4 * π ^ 2 * (x.ofLp 0 ^ 2 + x.ofLp 1 ^ 2 + x.ofLp 2 ^ 2)) + κ) * (FT (↑R) x).re ^ 2
  --> a2 : 2 * (FT (↑R) x).im * (FT (↑u) x).im ≤ (τ * (4 * π ^ 2 * (x.ofLp 0 ^ 2 + x.ofLp 1 ^ 2 + x.ofLp 2 ^ 2)) + κ) * (FT (↑u) x).im ^ 2 + 1 / (τ * (4 * π ^ 2 * (x.ofLp 0 ^ 2 + x.ofLp 1 ^ 2 + x.ofLp 2 ^ 2)) + κ) * (FT (↑R) x).im ^ 2
  --> ⊢ … ≤ … + 1 / (τ * (4 * π ^ 2 * (x.ofLp 0 ^ 2 + x.ofLp 1 ^ 2 + x.ofLp 2 ^ 2)) + κ) * Complex.normSq (FT (↑R) x)
  simp [FT_D h, Complex.normSq_apply, -one_div, map_ofNat]
  linear_combination a1 + a2
end HP
end
end

section
open MeasureTheory Finset Real
noncomputable section
namespace HP
def J (l h : ℝ) (f : ℝ → ℝ) : ℝ := ∫ x in l..h, f x
@[fun_prop] lemma J_c {X : Type*} [TopologicalSpace X] (l h) (f : X → ℝ → ℝ) (c : Continuous fun p : X × ℝ => f p.1 p.2) :
    Continuous fun x => J l h (f x) := intervalIntegral.continuous_parametric_intervalIntegral_of_continuous' c l h
lemma J_add {l h} {f g : ℝ → ℝ} (a : Continuous f) (b : Continuous g) : J l h (fun x => f x + g x) = J l h f + J l h g :=
  intervalIntegral.integral_add (a.intervalIntegrable _ _) (b.intervalIntegrable _ _)
lemma J_mul (l h c) (f : ℝ → ℝ) : J l h (fun x => c * f x) = c * J l h f := intervalIntegral.integral_const_mul _ _
lemma J_le {l h} (k : l < h) {f g : ℝ → ℝ} (e : ∀ x ∈ Set.Icc l h, f x ≤ g x) (a : Continuous f := by fun_prop) (b : Continuous g := by fun_prop) : J l h f ≤ J l h g :=
  intervalIntegral.integral_mono_on k.le (a.intervalIntegrable _ _) (b.intervalIntegrable _ _) e
lemma J_var {l h} (k : l < h) {f : ℝ → ℝ} (a : Continuous f) : J l h (fun x => (f x - J l h f / (h - l)) ^ 2) = J l h (fun x => f x ^ 2) - (h - l)⁻¹ * J l h f ^ 2 := by
  have (x m : ℝ) : (f x - m) ^ 2 = f x ^ 2 + (-2 * m) * f x + m ^ 2 := by ring
  simp (disch := fun_prop) only [this, J_add, J_mul]
  --> ⊢ ((J l h fun x => f x ^ 2) + -2 * (J l h f / (h - l)) * J l h f + J l h fun x => (J l h f / (h - l)) ^ 2) = …
  have := sub_pos.2 k
  --> this : 0 < h - l
  have c (c : ℝ) : J l h (fun _ => c) = (h - l) * c := by simp [J]
  --> c : ∀ (c : ℝ), (J l h fun x => c) = (h - l) * c
  rw [c]; field_simp; /-> ⊢ (J l h fun x => f x ^ 2) * (h - l) + -(2 * J l h f ^ 2) + J l h f ^ 2 = (J l h fun x => f x ^ 2) * (h - l) - J l h f ^ 2 -/ ring
lemma J_cs {l h} (k : l < h) {f : ℝ → ℝ} (a : Continuous f) : (h - l)⁻¹ * J l h f ^ 2 ≤ J l h (fun x => f x ^ 2) := by
  rw [← sub_nonneg, ← J_var k a]; /-> ⊢ 0 ≤ J l h fun x => (f x - J l h f / (h - l)) ^ 2 -/ exact intervalIntegral.integral_nonneg k.le fun _ _ => sq_nonneg _
lemma poin1 {l h C} (k : l < h) (hC : (h - l) ^ 2 ≤ 9.86 * C) {f f' : ℝ → ℝ} (d : ∀ x, HasDerivAt f (f' x) x) (c : Continuous f') :
    J l h (fun x => f x ^ 2) ≤ (h - l)⁻¹ * J l h f ^ 2 + C * J l h (fun x => f' x ^ 2) := by
  have cf : Continuous f := continuous_iff_continuousAt.2 fun x => (d x).continuousAt
  have p := sub_pos.2 k
  --> p : 0 < h - l
  have C0 : 0 < C := by nlinarith
  obtain ⟨s, s0, rfl⟩ : ∃ s, 0 < s ∧ s ^ 2 = C := ⟨√C, sqrt_pos.2 C0, sq_sqrt C0.le⟩
  --> ⊢ (J l h fun x => f x ^ 2) ≤ (h - l)⁻¹ * J l h f ^ 2 + s ^ 2 * J l h fun x => f' x ^ 2
  have hs : h - l < π * s := by
    have : h - l < 3.141 * s := lt_of_pow_lt_pow_left₀ 2 (by positivity) (by nlinarith)
    nlinarith [pi_gt_d4]
  have v := J_var k cf
  --> v : (J l h fun x => (f x - J l h f / (h - l)) ^ 2) = (J l h fun x => f x ^ 2) - (h - l)⁻¹ * J l h f ^ 2
  set m := J l h f / (h - l) with hm
  let g (x) := J l x f - m * (x - l)
  have dg (x) : HasDerivAt g (f x - m) x := ((cf.integral_hasStrictDerivAt l x).hasDerivAt.sub (((hasDerivAt_id x).sub_const l).const_mul m)).congr_deriv (by simp)
  let w (x : ℝ) := tan ((x - (l + h) / 2) / s)
  have dw (x) (hx : x ∈ Set.Icc l h) : HasDerivAt w ((1 + w x ^ 2) / s) x := by
    have : 0 < cos ((x - (l + h) / 2) / s) := cos_pos_of_mem_Ioo ⟨by rw [lt_div_iff₀ s0]; linarith [hx.1], by rw [div_lt_iff₀ s0]; /-> ⊢ x - (l + h) / 2 < π / 2 * s -/ linarith [hx.2]⟩
    refine ((hasDerivAt_tan this.ne').comp x (((hasDerivAt_id x).sub_const _).div_const s)).congr_deriv ?_
    --> ⊢ 1 / cos ((x - (l + h) / 2) / s) ^ 2 * (1 / s) = (1 + w x ^ 2) / s
    rw [← inv_one_add_tan_sq this.ne']; /-> ⊢ 1 / (1 + tan ((x - (l + h) / 2) / s) ^ 2)⁻¹ * (1 / s) = (1 + w x ^ 2) / s -/ simp [w, div_eq_mul_inv]
  have dF (x) (hx) := (((dg x).mul ((d x).sub_const m)).const_mul 2).add (((dw x hx).mul ((dg x).pow 2)).div_const s)
  --> dF : ∀ x ∈ Set.Icc l h, HasDerivAt ((fun y => 2 * (g * fun x => f x - m) y) + fun x => (w * g ^ 2) x / s) (2 * ((f x - m) * (f x - m) + g x * f' x) + ((1 + w x ^ 2) / s * (g ^ 2) x + w x * (↑2 * g x ^ (2 - 1) * (f x - m))) / s) x
  have := intervalIntegral.integral_le_sub_of_hasDeriv_right_of_le (φ := fun x => (f x - m) ^ 2 + (-s ^ 2) * f' x ^ 2) k.le
    (fun x hx => (dF x hx).continuousAt.continuousWithinAt) (fun x hx => (dF x (Set.Ioo_subset_Icc_self hx)).hasDerivWithinAt)
    (Continuous.integrableOn_Icc (by fun_prop)) (fun x _ => by
      --> x : ℝ;  x✝ : x ∈ Set.Ioo l h
      --> ⊢ (f x - m) ^ 2 + -s ^ 2 * f' x ^ 2 ≤ 2 * ((f x - m) * (f x - m) + g x * f' x) + ((1 + w x ^ 2) / s * (g ^ 2) x + w x * (↑2 * g x ^ (2 - 1) * (f x - m))) / s
      have : 0 ≤ (s * f' x + g x / s) ^ 2 + (f x - m + w x * g x / s) ^ 2 := by positivity
      rw [← sub_nonneg]; refine this.trans_eq ?_; simp; field_simp; /-> ⊢ (s ^ 2 * f' x + g x) ^ 2 + (s * (f x - m) + g x * w x) ^ 2 = s ^ 2 * 2 * ((f x - m) ^ 2 + f' x * g x) + g x * (g x * (1 + w x ^ 2) + s * (f x - m) * w x * 2) - s ^ 2 * ((f x - m) ^ 2 + -(s ^ 2 * f' x ^ 2)) -/ ring)
  --> this : ∫ (y : ℝ) in l..h, (f y - m) ^ 2 + -s ^ 2 * f' y ^ 2 ≤ ((fun y => 2 * (g * fun x => f x - m) y) + fun x => (w * g ^ 2) x / s) h - ((fun y => 2 * (g * fun x => f x - m) y) + fun x => (w * g ^ 2) x / s) l
  have g0 : g l = 0 := by simp [g, J]
  have g1 : g h = 0 := by simp [g, hm, p.ne']
  change J _ _ _ ≤ _ at this
  --> this : (J l h fun x => (f x - m) ^ 2 + -s ^ 2 * f' x ^ 2) ≤ …
  rw [J_add (by fun_prop) (by fun_prop), J_mul, v] at this
  --> this : ((J l h fun x => f x ^ 2) - (h - l)⁻¹ * J l h f ^ 2 + -s ^ 2 * J l h fun x => f' x ^ 2) ≤ …
  simp [g0, g1] at this; /-> this : (J l h fun x => f x ^ 2) ≤ (s ^ 2 * J l h fun x => f' x ^ 2) + (h - l)⁻¹ * J l h f ^ 2 -/ linarith
lemma J_d {l h} (k : l < h) {f f' : ℝ → ℝ → ℝ} (d : ∀ x y, HasDerivAt (f · y) (f' x y) x) (c : Continuous fun p : ℝ × ℝ => f p.1 p.2)
    (c' : Continuous fun p : ℝ × ℝ => f' p.1 p.2) (x) : HasDerivAt (fun x => J l h (f x)) (J l h (f' x)) x := by
  obtain ⟨C, hC⟩ := ((isCompact_closedBall x 1).prod (isCompact_uIcc (a := l) (b := h))).exists_bound_of_continuousOn c'.continuousOn
  --> C : ℝ;  hC : ∀ x_1 ∈ Metric.closedBall x 1 ×ˢ Set.uIcc l h, ‖f' x_1.1 x_1.2‖ ≤ C
  have c1 (x) : Continuous (f x) := c.comp (.prodMk_right x)
  exact (intervalIntegral.hasDerivAt_integral_of_dominated_loc_of_deriv_le (F := f) (F' := f') (bound := fun _ => C) (Metric.closedBall_mem_nhds x one_pos)
    (.of_forall fun x => (c1 x).aestronglyMeasurable) ((c1 x).intervalIntegrable _ _) (c'.comp (.prodMk_right x)).aestronglyMeasurable
    (.of_forall fun t ht y hy => hC (y, t) ⟨hy, Set.uIoc_subset_uIcc ht⟩) intervalIntegrable_const (.of_forall fun t _ y _ => d y t)).2
def P3 (x y z : ℝ) : Space := x • ee 0 + y • ee 1 + z • ee 2
def J3 (l h : ℕ → ℝ) (f : Space → ℝ) := J (l 0) (h 0) fun x => J (l 1) (h 1) fun y => J (l 2) (h 2) fun z => f (P3 x y z)
def inB (l h : ℕ → ℝ) (x : Space) := ∀ d : Fin 3, l d ≤ x d ∧ x d ≤ h d
lemma J3_add {l h} {f g : Space → ℝ} (a : Continuous f) (b : Continuous g) : J3 l h (fun x => f x + g x) = J3 l h f + J3 l h g := by
  unfold J3 P3; /-> ⊢ (J (l 0) (h 0) fun x => J (l 1) (h 1) fun y => J (l 2) (h 2) fun z => (fun x => f x + g x) (x • ee 0 + y • ee 1 + z • ee 2)) = (J (l 0) (h 0) fun x => J (l 1) (h 1) fun y => J (l 2) (h 2) fun z => f (x • ee 0 + y • ee 1 + z • ee 2)) + J (l 0) (h 0) fun x => J (l 1) (h 1) fun y => J (l 2) (h 2) fun z => g (x • ee 0 + y • ee 1 + z • ee 2) -/ simp (disch := fun_prop) only [J_add]
lemma J3_mul (l h c) (f : Space → ℝ) : J3 l h (fun x => c * f x) = c * J3 l h f := by simp only [J3, J_mul]
lemma J3_le {l h : ℕ → ℝ} (k : ∀ d < 3, l d < h d) {f g : Space → ℝ} (a : Continuous f) (b : Continuous g) (e : ∀ x, inB l h x → f x ≤ g x) : J3 l h f ≤ J3 l h g := by
  unfold J3 P3
  --> ⊢ (J (l 0) (h 0) fun x => J (l 1) (h 1) fun y => J (l 2) (h 2) fun z => f (x • ee 0 + y • ee 1 + z • ee 2)) ≤ J (l 0) (h 0) fun x => J (l 1) (h 1) fun y => J (l 2) (h 2) fun z => g (x • ee 0 + y • ee 1 + z • ee 2)
  refine J_le (k 0 h0) fun x hx => J_le (k 1 h1) fun y hy => J_le (k 2 h2) fun z hz => e _ fun d => ?_
  --> x : ℝ;  hx : x ∈ Set.Icc (l 0) (h 0);  y : ℝ;  hy : y ∈ Set.Icc (l 1) (h 1);  z : ℝ
  --> hz : z ∈ Set.Icc (l 2) (h 2);  d : Fin 3
  --> ⊢ l ↑d ≤ (x • ee 0 + y • ee 1 + z • ee 2).ofLp d ∧ (x • ee 0 + y • ee 1 + z • ee 2).ofLp d ≤ h ↑d
  fin_cases d <;> simpa [ee]
lemma poin3 {l h : ℕ → ℝ} {C} (k : ∀ d < 3, l d < h d) (hC : ∀ d < 3, (h d - l d) ^ 2 ≤ 9.86 * C) {f : Space → ℝ} (c : ContDiff ℝ 1 f) :
    J3 l h (fun x => f x ^ 2) ≤ J3 l h f ^ 2 / ((h 0 - l 0) * (h 1 - l 1) * (h 2 - l 2)) + C * J3 l h fun x => pd 0 f x ^ 2 + pd 1 f x ^ 2 + pd 2 f x ^ 2 := by
  have cf := c.continuous
  --> cf : Continuous f
  have cd (d) : Continuous (pd d f) := (c.continuous_fderiv one_ne_zero).clm_apply continuous_const
  have C0 : 0 ≤ C := by nlinarith [hC 0 h0, sq_nonneg (h 0 - l 0)]
  have df (d) (v : Space) (t : ℝ) : HasDerivAt (fun t => f (v + t • ee d)) (pd d f (v + t • ee d)) t :=
    (c.differentiable one_ne_zero _).hasFDerivAt.comp_hasDerivAt t (by simpa using ((hasDerivAt_id t).smul_const (ee d)).const_add v)
  have d2 (x y z) : HasDerivAt (fun z => f (P3 x y z)) (pd 2 f (P3 x y z)) z := df 2 _ z
  have d1 (x y z) : HasDerivAt (fun y => f (P3 x y z)) (pd 1 f (P3 x y z)) y := by simp only [P3, add_right_comm _ (_ • ee 1)]; /-> ⊢ HasDerivAt (fun y => f (x • ee 0 + z • ee 2 + y • ee 1)) (pd 1 f (x • ee 0 + z • ee 2 + y • ee 1)) y -/ exact df 1 _ y
  have d0 (y x z) : HasDerivAt (fun x => f (P3 x y z)) (pd 0 f (P3 x y z)) x := by simp only [P3, add_rotate (_ • ee 0)]; /-> ⊢ HasDerivAt (fun x => f (y • ee 1 + z • ee 2 + x • ee 0)) (pd 0 f (y • ee 1 + z • ee 2 + x • ee 0)) x -/ exact df 0 _ x
  have k0 := k 0 h0; have k1 := k 1 h1; have k2 := k 2 h2
  --> k0 : l 0 < h 0;  k1 : l 1 < h 1;  k2 : l 2 < h 2
  have p1 := (inv_pos.2 (sub_pos.2 k1)).le; have p2 := (inv_pos.2 (sub_pos.2 k2)).le
  --> p1 : 0 ≤ (h 1 - l 1)⁻¹;  p2 : 0 ≤ (h 2 - l 2)⁻¹
  rw [J3_add (by fun_prop) (by fun_prop), J3_add (by fun_prop) (by fun_prop)]
  --> ⊢ (J3 l h fun x => f x ^ 2) ≤ … + C * (((J3 l h fun x => pd 0 f x ^ 2) + J3 l h fun x => pd 1 f x ^ 2) + J3 l h fun x => pd 2 f x ^ 2)
  unfold J3; unfold P3 at *
  --> d2 : ∀ (x y z : ℝ), HasDerivAt (fun z => f (x • ee 0 + y • ee 1 + z • ee 2)) (pd 2 f (x • ee 0 + y • ee 1 + z • ee 2)) z
  --> d1 : ∀ (x y z : ℝ), HasDerivAt (fun y => f (x • ee 0 + y • ee 1 + z • ee 2)) (pd 1 f (x • ee 0 + y • ee 1 + z • ee 2)) y
  --> d0 : ∀ (y x z : ℝ), HasDerivAt (fun x => f (x • ee 0 + y • ee 1 + z • ee 2)) (pd 0 f (x • ee 0 + y • ee 1 + z • ee 2)) x
  --> ⊢ (long)
  have a := J_le k0 fun x _ => J_le k1 fun y _ => poin1 k2 (hC 2 h2) (d2 x y) (by fun_prop)
  --> a : (J (l 0) (h 0) fun x => J (l 1) (h 1) fun y => J (l 2) (h 2) fun x_1 => f (x • ee 0 + y • ee 1 + x_1 • ee 2) ^ 2) ≤ J (l 0) (h 0) fun x => J (l 1) (h 1) fun y => (h 2 - l 2)⁻¹ * (J (l 2) (h 2) fun z => f (x • ee 0 + y • ee 1 + z • ee 2)) ^ 2 + C * J (l 2) (h 2) fun x_1 => pd 2 f (x • ee 0 + y • ee 1 + x_1 • ee 2) ^ 2
  --> ⊢ (long)
  have b := J_le k0 fun x _ => poin1 k1 (hC 1 h1) (J_d k2 (d1 x) (by fun_prop) (by fun_prop)) (by fun_prop)
  --> b : (J (l 0) (h 0) fun x => J (l 1) (h 1) fun x_1 => (J (l 2) (h 2) fun y => f (x • ee 0 + x_1 • ee 1 + y • ee 2)) ^ 2) ≤ J (l 0) (h 0) fun x => (h 1 - l 1)⁻¹ * (J (l 1) (h 1) fun x_1 => J (l 2) (h 2) fun y => f (x • ee 0 + x_1 • ee 1 + y • ee 2)) ^ 2 + C * J (l 1) (h 1) fun x_1 => (J (l 2) (h 2) fun y => pd 1 f (x • ee 0 + x_1 • ee 1 + y • ee 2)) ^ 2
  --> ⊢ (long)
  have c := poin1 k0 (hC 0 h0) (J_d k1 (fun x y => J_d k2 (d0 y) (by fun_prop) (by fun_prop) x) (by fun_prop) (by fun_prop)) (by fun_prop)
  --> c : (J (l 0) (h 0) fun x => (J (l 1) (h 1) fun y => J (l 2) (h 2) fun y_1 => f (x • ee 0 + y • ee 1 + y_1 • ee 2)) ^ 2) ≤ (h 0 - l 0)⁻¹ * (J (l 0) (h 0) fun x => J (l 1) (h 1) fun y => J (l 2) (h 2) fun y_1 => f (x • ee 0 + y • ee 1 + y_1 • ee 2)) ^ 2 + C * J (l 0) (h 0) fun x => (J (l 1) (h 1) fun y => J (l 2) (h 2) fun y_1 => pd 0 f (x • ee 0 + y • ee 1 + y_1 • ee 2)) ^ 2
  --> ⊢ (long)
  have e (d) := J_le k0 fun x _ => J_le k1 fun y _ => J_cs k2 (f := fun z => pd d f (x • ee 0 + y • ee 1 + z • ee 2)) (by fun_prop)
  --> e : ∀ (d : Fin 3), (J (l 0) (h 0) fun x => J (l 1) (h 1) fun y => (h 2 - l 2)⁻¹ * (J (l 2) (h 2) fun z => pd d f (x • ee 0 + y • ee 1 + z • ee 2)) ^ 2) ≤ J (l 0) (h 0) fun x => J (l 1) (h 1) fun y => J (l 2) (h 2) fun x_1 => pd d f (x • ee 0 + y • ee 1 + x_1 • ee 2) ^ 2
  --> ⊢ (long)
  have g := J_le k0 fun x _ => J_cs k1 (f := fun y => J (l 2) (h 2) fun z => pd 0 f (x • ee 0 + y • ee 1 + z • ee 2)) (by fun_prop)
  --> g : (J (l 0) (h 0) fun x => (h 1 - l 1)⁻¹ * (J (l 1) (h 1) fun y => J (l 2) (h 2) fun z => pd 0 f (x • ee 0 + y • ee 1 + z • ee 2)) ^ 2) ≤ J (l 0) (h 0) fun x => J (l 1) (h 1) fun x_1 => (J (l 2) (h 2) fun z => pd 0 f (x • ee 0 + x_1 • ee 1 + z • ee 2)) ^ 2
  --> ⊢ (long)
  simp (disch := fun_prop) only [J_add, J_mul] at a b e g
  --> a : … ≤ ((h 2 - l 2)⁻¹ * J (l 0) (h 0) fun x => J (l 1) (h 1) fun x_1 => (J (l 2) (h 2) fun z => f (x • ee 0 + x_1 • ee 1 + z • ee 2)) ^ 2) + C * J (l 0) (h 0) fun x => J (l 1) (h 1) fun x_1 => J (l 2) (h 2) fun x_2 => pd 2 f (x • ee 0 + x_1 • ee 1 + x_2 • ee 2) ^ 2
  --> b : … ≤ ((h 1 - l 1)⁻¹ * J (l 0) (h 0) fun x => …) + C * J (l 0) (h 0) fun x => …
  --> e : ∀ (d : Fin 3), ((h 2 - l 2)⁻¹ * J (l 0) (h 0) fun x => J (l 1) (h 1) fun x_1 => (J (l 2) (h 2) fun z => pd d f (x • ee 0 + x_1 • ee 1 + z • ee 2)) ^ 2) ≤ …
  --> g : ((h 1 - l 1)⁻¹ * J (l 0) (h 0) fun x => …) ≤ …  ⊢ (long)
  rw [div_eq_mul_inv, mul_inv, mul_inv]
  linear_combination a + (h 2 - l 2)⁻¹ * b + ((h 2 - l 2)⁻¹ * (h 1 - l 1)⁻¹) * c + C * e 0 + C * e 1 + (C * (h 2 - l 2)⁻¹) * g
def bx (l h : ℕ → ℝ) : V := T3 fun d => ind (l d) (h d)
lemma bx_f (l h) : (bx l h).f = fun x => ind (l 0) (h 0) (x 0) * ind (l 1) (h 1) (x 1) * ind (l 2) (h 2) (x 2) := T3_f fun _ _ => ind_bi _ _
lemma iter3 {f : Space → ℝ} (i : Integrable f) : ∫ x, f x = ∫ x, ∫ y, ∫ z, f (P3 x y z) := by
  let e : Space ≃ᵐ ℝ × ℝ × ℝ := (MeasurableEquiv.toLp 2 _).symm.trans ((MeasurableEquiv.piFinSuccAbove (fun _ => ℝ) 0).trans (.prodCongr (.refl ℝ) .finTwoArrow))
  have m : MeasurePreserving e volume (volume.prod volume) := (((MeasurePreserving.id volume).prod (volume_preserving_finTwoArrow ℝ)).comp (volume_preserving_piFinSuccAbove (fun _ => ℝ) 0)).comp (PiLp.volume_preserving_ofLp _)
  have k (x y z) : e.symm (x, y, z) = P3 x y z := by
    apply e.injective; rw [e.apply_symm_apply]
    --> ⊢ (x, y, z) = e (P3 x y z)
    change _ = (P3 x y z 0, P3 x y z 1, P3 x y z 2); /-> ⊢ (x, y, z) = ((P3 x y z).ofLp 0, (P3 x y z).ofLp 1, (P3 x y z).ofLp 2) -/ simp [P3, ee]
  have j : Integrable (fun p => f (e.symm p)) _ := m.symm.integrable_comp_of_integrable i
  --> j : Integrable (fun p => f (e.symm p)) (volume.prod volume)
  rw [← m.symm.integral_comp', integral_prod _ j]
  --> ⊢ ∫ (x : ℝ) (y : ℝ × ℝ), f (e.symm (x, y)) = ∫ (x : ℝ) (y : ℝ) (z : ℝ), f (P3 x y z)
  refine integral_congr_ae ?_
  --> ⊢ (fun x => ∫ (y : ℝ × ℝ), f (e.symm (x, y))) =ᵐ[volume] fun x => ∫ (y : ℝ) (z : ℝ), f (P3 x y z)
  filter_upwards [j.prod_right_ae] with x hx
  --> x : ℝ;  hx : Integrable (fun y => f (e.symm (x, y))) volume
  --> ⊢ ∫ (y : ℝ × ℝ), f (e.symm (x, y)) = ∫ (y : ℝ) (z : ℝ), f (P3 x y z)
  simp only [← k]; /-> ⊢ ∫ (y : ℝ × ℝ), f (e.symm (x, y)) = ∫ (y : ℝ) (z : ℝ), f (e.symm (x, y, z)) -/ exact integral_prod _ hx
lemma J3_eq {l h : ℕ → ℝ} (k : ∀ d < 3, l d < h d) {f : Space → ℝ} (i : BI f) : ∫ x, bx l h x * f x = J3 l h f := by
  rw [iter3 ((V.bi _).mul i).1]
  --> ⊢ ∫ (x : ℝ) (y : ℝ) (z : ℝ), ↑(bx l h) (P3 x y z) * f (P3 x y z) = J3 l h f
  simp only [J3, J, ← int_ind (k 0 h0).le, ← int_ind (k 1 h1).le, ← int_ind (k 2 h2).le, ← integral_mul_const, bx_f]
  --> ⊢ ∫ (x : ℝ) (y : ℝ) (z : ℝ), ind (l 0) (h 0) ((P3 x y z).ofLp 0) * ind (l 1) (h 1) ((P3 x y z).ofLp 1) * ind (l 2) (h 2) ((P3 x y z).ofLp 2) * f (P3 x y z) = ∫ (x : ℝ) (a : ℝ) (a_1 : ℝ), f (P3 x a a_1) * ind (l 2) (h 2) a_1 * ind (l 1) (h 1) a * ind (l 0) (h 0) x
  congr 1; ext; congr 1; ext; congr 1; ext
  --> x✝² x✝¹ x✝ : ℝ
  --> ⊢ ind (l 0) (h 0) ((P3 x✝² x✝¹ x✝).ofLp 0) * ind (l 1) (h 1) ((P3 x✝² x✝¹ x✝).ofLp 1) * ind (l 2) (h 2) ((P3 x✝² x✝¹ x✝).ofLp 2) * f (P3 x✝² x✝¹ x✝) = f (P3 x✝² x✝¹ x✝) * ind (l 2) (h 2) x✝ * ind (l 1) (h 1) x✝¹ * ind (l 0) (h 0) x✝²
  generalize f _ = a
  --> a : ℝ  ⊢ … * a = a * ind (l 2) (h 2) x✝ * ind (l 1) (h 1) x✝¹ * ind (l 0) (h 0) x✝²
  simp [P3, ee]; /-> ⊢ ind (l 0) (h 0) x✝² * ind (l 1) (h 1) x✝¹ * ind (l 2) (h 2) x✝ * a = … -/ ring
lemma ind_add {l m h} (a : l < m) (b : m < h) (x) : ind l h x = ind l m x + ind m h x := by
  simp only [ind, Set.indicator, Set.mem_Ioc, Pi.one_apply]; /-> ⊢ (if l < x ∧ x ≤ h then 1 else 0) = (if l < x ∧ x ≤ m then 1 else 0) + if m < x ∧ x ≤ h then 1 else 0 -/ grind
lemma bx_split {l h l1 k1 l2 k2 : ℕ → ℝ} {e} (he : e < 3) (a : l1 e < k1 e) (b : l2 e < k2 e) (m : k1 e = l2 e)
    (H : ∀ d < 3, l1 d = l d ∧ k2 d = h d ∧ (d = e ∨ k1 d = h d ∧ l2 d = l d)) : bx l h = bx l1 k1 + bx l2 k2 := by
  ext x
  --> x : Space  ⊢ ↑(bx l h) x = ↑(bx l1 k1 + bx l2 k2) x
  have := ind_add (m ▸ a) b
  --> this : ∀ (x : ℝ), ind (l1 e) (k2 e) x = ind (l1 e) (l2 e) x + ind (l2 e) (k2 e) x
  have H0 := H 0 h0; have H1 := H 1 h1; have H2 := H 2 h2
  --> H0 : l1 0 = l 0 ∧ k2 0 = h 0 ∧ (0 = e ∨ k1 0 = h 0 ∧ l2 0 = l 0)
  --> H1 : l1 1 = l 1 ∧ k2 1 = h 1 ∧ (1 = e ∨ k1 1 = h 1 ∧ l2 1 = l 1)
  --> H2 : l1 2 = l 2 ∧ k2 2 = h 2 ∧ (2 = e ∨ k1 2 = h 2 ∧ l2 2 = l 2)
  clear H a b
  simp only [V.add, bx_f]
  --> ⊢ ind (l 0) (h 0) (x.ofLp 0) * ind (l 1) (h 1) (x.ofLp 1) * ind (l 2) (h 2) (x.ofLp 2) = ind (l1 0) (k1 0) (x.ofLp 0) * ind (l1 1) (k1 1) (x.ofLp 1) * ind (l1 2) (k1 2) (x.ofLp 2) + ind (l2 0) (k2 0) (x.ofLp 0) * ind (l2 1) (k2 1) (x.ofLp 1) * ind (l2 2) (k2 2) (x.ofLp 2)
  interval_cases e <;> simp at H0 H1 H2 <;> simp only [H0, H1, H2, m] at this ⊢ <;> rw [this] <;> ring
lemma half_le {l h : ℕ → ℝ} {R : ℝ} (H : l 0 = -h 0 ∧ l 1 = 0 ∧ l 2 ≤ -R) (hR : ∀ d < 3, R ≤ h d) (R0 : 0 < R) (F : V) (s : mi F = F)
    (o : ∀ (x : Space) d, R ≤ |x d| → F x ≤ 0) : ∫ x, F x ≤ 2 * ip (bx l h) F := by
  have : 2 * ip (bx l h) F = ip (bx l h + mi (bx l h)) F := by simp [ip_mi, s]; /-> ⊢ 2 * (ip (bx l h)) F = (ip (bx l h)) F + (ip (bx l h)) F -/ ring
  rw [this]
  --> ⊢ ∫ (x : Space), ↑F x ≤ (ip (bx l h + mi (bx l h))) F
  refine integral_mono_ae F.bi.1 ((V.bi _).mul F.bi).1 ?_
  --> ⊢ ↑F ≤ᵐ[volume] fun x => ↑(bx l h + mi (bx l h)) x * ↑F x
  have : ∀ᵐ x : Space, x 1 ≠ 0 := (PiLp.volume_preserving_ofLp (Fin 3)).quasiMeasurePreserving.ae (Measure.ae_eval_ne (fun _ => volume) 1 (0:ℝ))
  filter_upwards [this] with x hx
  --> x : Space;  hx : x.ofLp 1 ≠ 0  ⊢ ↑F x ≤ ↑(bx l h + mi (bx l h)) x * ↑F x
  have o0 := o x 0; have o1 := o x 1; have o2 := o x 2
  --> o0 : R ≤ |x.ofLp 0| → ↑F x ≤ 0;  o1 : R ≤ |x.ofLp 1| → ↑F x ≤ 0;  o2 : R ≤ |x.ofLp 2| → ↑F x ≤ 0
  have := hR 0 h0; have := hR 1 h1; have := hR 2 h2
  --> this✝¹ : R ≤ h 0;  this✝ : R ≤ h 1;  this : R ≤ h 2
  simp only [V.add, mi_f, bx_f, σ_ap, H]
  --> ⊢ ↑F x ≤ (ind (-h 0) (h 0) (x.ofLp 0) * ind 0 (h 1) (x.ofLp 1) * ind (l 2) (h 2) (x.ofLp 2) + ind (-h 0) (h 0) (sgd ↑0 * x.ofLp 0) * ind 0 (h 1) (sgd ↑1 * x.ofLp 1) * ind (l 2) (h 2) (sgd ↑2 * x.ofLp 2)) * ↑F x
  rw [show sgd (0 : Fin 3) = -1 from rfl, show sgd (1 : Fin 3) = -1 from rfl, show sgd (2 : Fin 3) = 1 from rfl]
  --> ⊢ ↑F x ≤ (… + ind (-h 0) (h 0) (-1 * x.ofLp 0) * ind 0 (h 1) (-1 * x.ofLp 1) * ind (l 2) (h 2) (1 * x.ofLp 2)) * ↑F x
  simp only [ind, Set.indicator, Set.mem_Ioc, Pi.one_apply, neg_mul, one_mul]
  --> ⊢ ↑F x ≤ ((((if -h 0 < x.ofLp 0 ∧ x.ofLp 0 ≤ h 0 then 1 else 0) * if 0 < x.ofLp 1 ∧ x.ofLp 1 ≤ h 1 then 1 else 0) * if l 2 < x.ofLp 2 ∧ x.ofLp 2 ≤ h 2 then 1 else 0) + ((if -h 0 < -x.ofLp 0 ∧ -x.ofLp 0 ≤ h 0 then 1 else 0) * if 0 < -x.ofLp 1 ∧ -x.ofLp 1 ≤ h 1 then 1 else 0) * if l 2 < x.ofLp 2 ∧ x.ofLp 2 ≤ h 2 then 1 else 0) * ↑F x
  have := H.2.2
  --> this : l 2 ≤ -R
  clear o hR H
  generalize x 0 = a, x 1 = b, x 2 = c, F x = f at *
  --> a b c f : ℝ;  hx : b ≠ 0;  o0 : R ≤ |a| → f ≤ 0;  o1 : R ≤ |b| → f ≤ 0;  o2 : R ≤ |c| → f ≤ 0
  --> ⊢ f ≤ ((((if -h 0 < a ∧ a ≤ h 0 then 1 else 0) * if 0 < b ∧ b ≤ h 1 then 1 else 0) * if l 2 < c ∧ c ≤ h 2 then 1 else 0) + ((if -h 0 < -a ∧ -a ≤ h 0 then 1 else 0) * if 0 < -b ∧ -b ≤ h 1 then 1 else 0) * if l 2 < c ∧ c ≤ h 2 then 1 else 0) * f
  rcases le_or_gt f 0 with f0 | f0
  --> f0 : f ≤ 0
  · clear o0 o1 o2
    split_ifs <;> try linarith
  --> f0 : 0 < f
  have a0 := abs_lt.1 (not_le.1 (mt o0 f0.not_ge))
  --> a0 : -R < a ∧ a < R
  have a1 := abs_lt.1 (not_le.1 (mt o1 f0.not_ge))
  --> a1 : -R < b ∧ b < R
  have a2 := abs_lt.1 (not_le.1 (mt o2 f0.not_ge))
  --> a2 : -R < c ∧ c < R
  rw [if_pos (c := -h 0 < a ∧ _) ⟨by linarith, by linarith⟩, if_pos (c := -h 0 < -a ∧ _) ⟨by linarith, by linarith⟩, if_pos (c := l 2 < c ∧ _) ⟨by linarith, by linarith⟩]
  --> ⊢ f ≤ ((1 * if 0 < b ∧ b ≤ h 1 then 1 else 0) * 1 + (1 * if 0 < -b ∧ -b ≤ h 1 then 1 else 0) * 1) * f
  rcases hx.lt_or_gt with k | k
  --> k : b < 0
  · rw [if_neg (fun h => by linarith), if_pos ⟨by linarith, by linarith⟩]; /-> ⊢ f ≤ (1 * 0 * 1 + 1 * 1 * 1) * f -/ simp
  --> k : 0 < b
  · rw [if_pos ⟨by linarith, by linarith⟩, if_neg (fun h => by linarith)]; /-> ⊢ f ≤ (1 * 1 * 1 + 1 * 0 * 1) * f -/ simp

lemma interp1 {f f' f'' : ℝ → ℝ} {a b C B x : ℝ} (d : ∀ x, HasDerivAt f (f' x) x) (d' : ∀ x, HasDerivAt f' (f'' x) x)
    (c : ∀ x ∈ Set.Icc a b, |f'' x| ≤ C) (ha : f a ≤ B) (hb : f b ≤ B) (hx : x ∈ Set.Icc a b) : f x ≤ B + C * (b - a) ^ 2 / 8 := by
  have e (x) : HasDerivAt (fun x => f x + C / 2 * (x - (a + b) / 2) ^ 2) (f' x + C * (x - (a + b) / 2)) x :=
    ((d x).add ((((hasDerivAt_id x).sub_const _).pow 2).const_mul _)).congr_deriv (by simp; /-> hx : x✝ ∈ Set.Icc a b  ⊢ C / 2 * (2 * (x - (a + b) / 2)) = C * (x - (a + b) / 2) -/ ring)
  have e' (x) := (d' x).add (((hasDerivAt_id x).sub_const ((a + b) / 2)).const_mul C)
  --> e' : ∀ (x : ℝ), HasDerivAt (f' + fun y => C * (id y - (a + b) / 2)) (f'' x + C * 1) x
  have := convexOn_of_hasDerivWithinAt2_nonneg (convex_Icc a b) (fun x _ => (e x).continuousAt.continuousWithinAt) (fun x _ => (e x).hasDerivWithinAt)
    (fun x _ => (e' x).hasDerivWithinAt) fun x hx => by linarith [abs_le.1 (c x (interior_subset hx))]
  --> this : ConvexOn ℝ (Set.Icc a b) fun x => f x + C / 2 * (x - (a + b) / 2) ^ 2
  have := this.le_max_of_mem_Icc ⟨le_rfl, hx.1.trans hx.2⟩ ⟨hx.1.trans hx.2, le_rfl⟩ hx
  --> this : f x + C / 2 * (x - (a + b) / 2) ^ 2 ≤ max (f a + C / 2 * (a - (a + b) / 2) ^ 2) (f b + C / 2 * (b - (a + b) / 2) ^ 2)
  have p := mul_nonneg ((abs_nonneg _).trans (c x hx)) (sq_nonneg (x - (a + b) / 2))
  --> p : 0 ≤ C * (x - (a + b) / 2) ^ 2
  rcases le_max_iff.1 this with h | h <;> linarith
def gp (l h : ℝ) (n i : ℕ) : ℝ := l + (h - l) / n * i
lemma cell (p : ℕ → ℝ) {x n} (n0 : 0 < n) (a : p 0 ≤ x) (b : x ≤ p n) : ∃ i < n, p i ≤ x ∧ x ≤ p (i + 1) := by
  induction n, n0 using Nat.le_induction with
  | base => exact ⟨0, by simp, a, b⟩
  | succ n _ ih =>
    rcases le_total x (p n) with h | h
    · exact (ih h).imp fun i h => ⟨by omega, h.2⟩
    · exact ⟨n, by simp, h, b⟩
lemma gcell {l h x n} (n0 : 0 < n) (a : l ≤ x ∧ x ≤ h) : ∃ i < n, gp l h n i ≤ x ∧ x ≤ gp l h n (i + 1) :=
  cell _ n0 (by simp [gp, a]) (by simp [gp, a, n0.ne'])
lemma interp2 {l h x C B : ℝ} {n N} (n0 : 0 < n) (hx : l ≤ x ∧ x ≤ h) (w a z : ℕ → ℝ)
    (c : ∀ x, l ≤ x ∧ x ≤ h → |∑ j ∈ range N, w j * g1'' (a j) (z j) x| ≤ C)
    (v : ∀ i < n + 1, l ≤ gp l h n i ∧ gp l h n i ≤ h → ∑ j ∈ range N, w j * g1 (a j) (z j) (gp l h n i) ≤ B) :
    ∑ j ∈ range N, w j * g1 (a j) (z j) x ≤ B + C * ((h - l) / n) ^ 2 / 8 := by
  obtain ⟨i, hi, k⟩ := gcell n0 hx
  --> i : ℕ;  hi : i < n;  k : gp l h n i ≤ x ∧ x ≤ gp l h n (i + 1)
  have : 0 ≤ h - l := by linarith
  have m (i) (hi : i ≤ n) : l ≤ gp l h n i ∧ gp l h n i ≤ h := ⟨by simp [gp]; positivity, by
    --> hi✝ : i✝ < n;  k : gp l h n i✝ ≤ x ∧ x ≤ gp l h n (i✝ + 1);  hi : i ≤ n  ⊢ gp l h n i ≤ h
    trans gp l h n n; unfold gp; gcongr; /-> ⊢ gp l h n n ≤ h -/ simp [gp, n0.ne']⟩
  refine (interp1 (fun x => HasDerivAt.fun_sum fun j _ => (g1_d (a j) (z j) x).const_mul (w j)) (fun x => HasDerivAt.fun_sum fun j _ => (g1_dd (a j) (z j) x).const_mul (w j))
    (fun x hx => c x ⟨(m i hi.le).1.trans hx.1, hx.2.trans (m (i + 1) hi).2⟩) (v i (by omega) (m i hi.le)) (v _ (by omega) (m _ hi)) k).trans_eq ?_
  --> ⊢ B + C * (gp l h n (i + 1) - gp l h n i) ^ 2 / 8 = B + C * ((h - l) / ↑n) ^ 2 / 8
  simp only [gp]; push_cast; /-> ⊢ B + C * (l + (h - l) / ↑n * (↑i + 1) - (l + (h - l) / ↑n * ↑i)) ^ 2 / 8 = B + C * ((h - l) / ↑n) ^ 2 / 8 -/ ring
def ymin (a z l h : ℝ) := a * max 0 (max (l - z) (z - h)) ^ 2
lemma ymin_le {a z l h x : ℝ} (p : 0 ≤ a) (k : l ≤ x ∧ x ≤ h) : ymin a z l h ≤ a * (x - z) ^ 2 := by
  rw [ymin, ← sq_abs (x - z)]; gcongr; /-> ⊢ max 0 (max (l - z) (z - h)) ≤ |x - z| -/ grind
def cvb (y : ℝ) := max (exp (-y) * (1 - 2 * y)) ((2 * max y 1.5 - 1) * exp (-max y 1.5))
lemma cvb_le {y u : ℝ} (h : y ≤ u) : |(2 * u - 1) * exp (-u)| ≤ cvb y := by
  have e := exp_pos (-u)
  --> e : 0 < rexp (-u)
  rcases le_total (2 * u) 1 with k | k
  --> k : 2 * u ≤ 1
  · refine le_max_of_le_left ?_
    --> ⊢ |(2 * u - 1) * rexp (-u)| ≤ rexp (-y) * (1 - 2 * y)
    rw [abs_mul, abs_exp, abs_of_nonpos (by linarith), mul_comm, neg_sub]; /-> ⊢ rexp (-u) * (1 - 2 * u) ≤ rexp (-y) * (1 - 2 * y) -/ gcongr
  --> k : 1 ≤ 2 * u
  · refine le_max_of_le_right ?_
    --> ⊢ |(2 * u - 1) * rexp (-u)| ≤ (2 * max y 1.5 - 1) * rexp (-max y 1.5)
    rw [abs_mul, abs_exp, abs_of_nonneg (by linarith), show -max y 1.5 = (u - max y 1.5) + -u by ring, exp_add, ← mul_assoc]
    --> ⊢ (2 * u - 1) * rexp (-u) ≤ (2 * max y 1.5 - 1) * rexp (u - max y 1.5) * rexp (-u)
    refine mul_le_mul_of_nonneg_right ?_ e.le
    --> ⊢ 2 * u - 1 ≤ (2 * max y 1.5 - 1) * rexp (u - max y 1.5)
    have := add_one_le_exp (u - max y 1.5)
    --> this : u - max y 1.5 + 1 ≤ rexp (u - max y 1.5)
    rcases max_cases y 1.5 with m | m <;> rw [m.1] at this ⊢ <;> nlinarith [m.2]
/-- Mode 3 samples the value at a vertex; mode `e < 3` bounds the second derivative along `e` on a cell. -/
def smp (nv nc e d : ℕ) (a z l h : ℝ) (i : ℕ) : ℝ := if e = 3 then g1 a z (gp l h nv i) else
  if e = d then 2 * a * cvb (ymin a z (gp l h nc i) (gp l h nc (i + 1))) else exp (-ymin a z (gp l h nc i) (gp l h nc (i + 1)))
def sms (nv nc N e : ℕ) (w a : ℕ → ℝ) (z : ℕ → ℕ → ℝ) (l h : ℕ → ℝ) (i0 i1 i2 : ℕ) :=
  ∑ j ∈ range N, smp nv nc e 0 (a j) (z j 0) (l 0) (h 0) i0 * (smp nv nc e 1 (a j) (z j 1) (l 1) (h 1) i1 * (smp nv nc e 2 (a j) (z j 2) (l 2) (h 2) i2 * w j))
lemma encl {nv nc N w a z l h B x} {C : ℕ → ℝ} (v0 : 0 < nv) (c0 : 0 < nc) (p : ∀ j < N, 0 ≤ a j) (hx : inB l h x)
    (hv : ∀ i < nv + 1, ∀ j < nv + 1, ∀ k < nv + 1, sms nv nc N 3 w a z l h i j k ≤ B)
    (hc : ∀ e < 3, ∀ i < nc, ∀ j < nc, ∀ k < nc, sms nv nc N e (fun j => |w j|) a z l h i j k ≤ C e) :
    ∑ j ∈ range N, w j * G (a j) (z j) x ≤ B + ∑ d ∈ range 3, C d * ((h d - l d) / nv) ^ 2 / 8 := by
  let F (e d j : ℕ) (x) := if e = d then g1'' (a j) (z j d) x else g1 (a j) (z j d) x
  have b {e} (he : e < 3) {d x} (hx : l d ≤ x ∧ x ≤ h d) : ∃ i < nc, ∀ j < N, |F e d j x| ≤ smp nv nc e d (a j) (z j d) (l d) (h d) i := by
    obtain ⟨i, hi, k⟩ := gcell c0 hx
    --> i : ℕ;  hi : i < nc;  k : gp (l d) (h d) nc i ≤ x ∧ x ≤ gp (l d) (h d) nc (i + 1)
    refine ⟨i, hi, fun j hj => ?_⟩
    --> j : ℕ;  hj : j < N
    have p := p j hj
    --> p : 0 ≤ a j
    have := ymin_le (z := z j d) p k
    --> this : ymin (a j) (z j d) (gp (l d) (h d) nc i) (gp (l d) (h d) nc (i + 1)) ≤ a j * (x - z j d) ^ 2
    simp only [F, smp, if_neg he.ne]; split_ifs
    --> h✝ : e = d
    --> ⊢ |g1'' (a j) (z j d) x| ≤ 2 * a j * cvb (ymin (a j) (z j d) (gp (l d) (h d) nc i) (gp (l d) (h d) nc (i + 1)))
    · rw [g1'', abs_mul, abs_of_nonneg (by positivity)]; gcongr; /-> ⊢ |(2 * (a j * (x - z j d) ^ 2) - 1) * g1 (a j) (z j d) x| ≤ … -/ exact cvb_le this
    --> h✝ : ¬e = d
    --> ⊢ |g1 (a j) (z j d) x| ≤ rexp (-ymin (a j) (z j d) (gp (l d) (h d) nc i) (gp (l d) (h d) nc (i + 1)))
    · simpa [g1]
  have c {e} (he : e < 3) {x y u} (hx : l 0 ≤ x ∧ x ≤ h 0) (hy : l 1 ≤ y ∧ y ≤ h 1) (hu : l 2 ≤ u ∧ u ≤ h 2) :
      |∑ j ∈ range N, F e 0 j x * (F e 1 j y * (F e 2 j u * w j))| ≤ C e := by
    obtain ⟨i, hi, b0⟩ := b he hx; obtain ⟨j, hj, b1⟩ := b he hy; obtain ⟨k, hk, b2⟩ := b he hu
    --> i : ℕ;  hi : i < nc;  b0 : ∀ j < N, |F e 0 j x| ≤ smp nv nc e 0 (a j) (z j 0) (l 0) (h 0) i;  j : ℕ
    --> hj : j < nc;  b1 : ∀ j_1 < N, |F e 1 j_1 y| ≤ smp nv nc e 1 (a j_1) (z j_1 1) (l 1) (h 1) j;  k : ℕ
    --> hk : k < nc;  b2 : ∀ j < N, |F e 2 j u| ≤ smp nv nc e 2 (a j) (z j 2) (l 2) (h 2) k
    have m {a b c d : ℝ} (h : |a| ≤ b) (k : |c| ≤ d) : |a * c| ≤ b * d := norm_mul_le_of_le (α := ℝ) h k
    exact (abs_sum_le_sum_abs _ _).trans ((sle fun j hj => m (b0 j hj) (m (b1 j hj) (m (b2 j hj) le_rfl))).trans (hc e he i hi j hj k hk))
  have := interp2 (N := N) (C := C 2) (B := B + C 0 * ((h 0 - l 0) / nv) ^ 2 / 8 + C 1 * ((h 1 - l 1) / nv) ^ 2 / 8) v0 (hx 2) (fun j => w j * F 3 0 j (x 0) * F 3 1 j (x 1)) a (z · 2)
    (fun u hu => le_of_eq_of_le (congrArg _ (sc fun j _ => by simp [F]; ring)) (c h2 (hx 0) (hx 1) hu)) fun k hk hu =>
    le_of_eq_of_le (sc fun j _ => by simp [F]; ring) <| interp2 v0 (hx 1) (fun j => w j * F 3 0 j (x 0) * F 3 2 j (gp (l 2) (h 2) nv k)) a (z · 1)
    (fun y hy => le_of_eq_of_le (congrArg _ (sc fun j _ => by simp [F]; ring)) (c h1 (hx 0) hy hu)) fun m hm hy =>
    le_of_eq_of_le (sc fun j _ => by simp [F]; ring) <| interp2 v0 (hx 0) (fun j => w j * F 3 1 j (gp (l 1) (h 1) nv m) * F 3 2 j (gp (l 2) (h 2) nv k)) a (z · 0)
    (fun x hx => le_of_eq_of_le (congrArg _ (sc fun j _ => by simp [F]; ring)) (c h0 hx hy hu)) fun i hi _ =>
    le_of_eq_of_le (sc fun j _ => by simp [F, smp]; ring) (hv i hi m hm k hk)
  --> this : ∑ j ∈ range N, w j * F 3 0 j (x.ofLp 0) * F 3 1 j (x.ofLp 1) * g1 (a j) (z j 2) (x.ofLp 2) ≤ B + C 0 * ((h 0 - l 0) / ↑nv) ^ 2 / 8 + C 1 * ((h 1 - l 1) / ↑nv) ^ 2 / 8 + C 2 * ((h ↑2 - l ↑2) / ↑nv) ^ 2 / 8
  refine le_of_eq_of_le (sc fun j _ => by simp [F, G]; ring) (this.trans_eq ?_)
  --> ⊢ B + C 0 * ((h 0 - l 0) / ↑nv) ^ 2 / 8 + C 1 * ((h 1 - l 1) / ↑nv) ^ 2 / 8 + C 2 * ((h ↑2 - l ↑2) / ↑nv) ^ 2 / 8 = …
  simp [sum_range_succ]; /-> ⊢ … + C 2 * ((h 2 - l 2) / ↑nv) ^ 2 / 8 = B + (C 0 * ((h 0 - l 0) / ↑nv) ^ 2 / 8 + C 1 * ((h 1 - l 1) / ↑nv) ^ 2 / 8 + C 2 * ((h 2 - l 2) / ↑nv) ^ 2 / 8) -/ ring

def rad (n : ℕ) (w a : ℕ → ℝ) (u : ℝ) := ∑ j ∈ range n, w j * exp (-(a j * u))
lemma rad_anti {n} {w a : ℕ → ℝ} (p : ∀ j < n, 0 ≤ w j ∧ 0 ≤ a j) {u v} (h : u ≤ v) : rad n w a v ≤ rad n w a u :=
  sle fun j hj => by obtain ⟨_, _⟩ := p j hj; /-> left✝ : 0 ≤ w j;  right✝ : 0 ≤ a j  ⊢ w j * rexp (-(a j * v)) ≤ w j * rexp (-(a j * u)) -/ gcongr
lemma rad_ge {n} {w a : ℕ → ℝ} (p : ∀ j < n, 0 ≤ w j ∧ 0 ≤ a j) (n0 : 0 < n) (z : a 0 = 0) (u) : w 0 ≤ rad n w a u :=
  le_trans (by simp [z]) (single_le_sum (fun j hj => mul_nonneg (p j (mem_range.1 hj)).1 (exp_pos (-(a j * u))).le) (mem_range.2 n0))
lemma rad_heat {n N} {w a q : ℕ → ℝ} {τ κ : ℝ} (t0 : 0 < τ) (k0 : 0 < κ) (p : ∀ j < n, 0 ≤ w j ∧ 0 ≤ a j) (n0 : 0 < n) (z : a 0 = 0) (N0 : 0 < N) (q0 : q 0 = 0) (qp : ∀ i, 0 ≤ q i)
    (e : 1 / (τ * q N + κ) ≤ w 0) (c : ∀ i < N, 1 / (τ * q i + κ) ≤ rad n w a (q (i + 1))) (P) (h : 0 ≤ P) : 1 / (τ * P + κ) ≤ rad n w a P := by
  rcases le_total P (q N) with k | k
  --> k : P ≤ q N
  · obtain ⟨i, hi, l, u⟩ := cell q N0 (q0 ▸ h) k
    --> i : ℕ;  hi : i < N;  l : q i ≤ P;  u : P ≤ q (i + 1)
    have := qp i
    --> this : 0 ≤ q i
    exact le_trans (by gcongr) ((c i hi).trans (rad_anti p u))
  --> k : q N ≤ P
  · have := qp N
    --> this : 0 ≤ q N
    exact le_trans (by gcongr) (e.trans (rad_ge p n0 z _))
lemma rad_nuc {n N} {w a q : ℕ → ℝ} {ε : ℝ} (p : ∀ j < n, 0 ≤ w j ∧ 0 ≤ a j) (n0 : 0 < n) (z : a 0 = 0) (N0 : 0 < N) (q0 : q 0 ≤ ε) (qp : ∀ i, 0 < q i)
    (e : 1 / q N ≤ w 0) (c : ∀ i < N, 1 / q i ≤ rad n w a (q (i + 1) ^ 2) + ε / q (i + 1) ^ 2) (r) (h : 0 < r) : 1 / r ≤ rad n w a (r ^ 2) + ε / r ^ 2 := by
  have := (qp 0).trans_le q0
  --> this : 0 < ε
  rcases le_total r ε with j | j
  --> j : r ≤ ε
  · exact le_add_of_nonneg_of_le ((p 0 n0).1.trans (rad_ge p n0 z _)) (by field_simp; /-> ⊢ r ≤ ε -/ exact j)
  --> j : ε ≤ r
  rcases le_total r (q N) with k | k
  --> k : r ≤ q N
  · obtain ⟨i, hi, l, u⟩ := cell q N0 (q0.trans j) k
    --> i : ℕ;  hi : i < N;  l : q i ≤ r;  u : r ≤ q (i + 1)
    have := qp i
    --> this : 0 < q i
    exact le_trans (by gcongr) ((c i hi).trans (add_le_add (rad_anti p (by gcongr)) (by gcongr)))
  --> k : q N ≤ r
  · have := qp N
    --> this : 0 < q N
    exact le_add_of_le_of_nonneg (le_trans (by gcongr) (e.trans (rad_ge p n0 z _))) (by positivity)
lemma rad_ker {N} {F : ℝ → ℝ} {q : ℕ → ℝ} {ε : ℝ} (p : Antitone F) (e0 : 0 ≤ ε) (N0 : 0 < N) (q0 : q 0 = 0) (qp : ∀ i, 0 ≤ q i)
    (e : F (q N ^ 2) ≤ ε) (c : ∀ i < N, F (q i ^ 2) ≤ 1 / q (i + 1)) (r) (h : 0 < r) : F (r ^ 2) ≤ 1 / r + ε := by
  rcases le_total r (q N) with k | k
  --> k : r ≤ q N
  · obtain ⟨i, hi, l, u⟩ := cell q N0 (q0 ▸ h.le) k
    --> i : ℕ;  hi : i < N;  l : q i ≤ r;  u : r ≤ q (i + 1)
    have := qp i
    --> this : 0 ≤ q i
    exact le_add_of_le_of_nonneg ((p (by gcongr)).trans ((c i hi).trans (by gcongr))) e0
  --> k : q N ≤ r
  · have := qp N
    --> this : 0 ≤ q N
    exact le_add_of_nonneg_of_le (by positivity) ((p (by gcongr)).trans e)
def theta (b : ℝ) := √(π / b) * (2 / (1 - exp (-(π ^ 2 / b))) - 1)
lemma theta_le {b} (h : 0 < b) (x : ℝ) (s : Finset ℤ) : ∑ n ∈ s, g1 b x n ≤ theta b := by
  have p : 0 < b / π := by positivity
  have P := Complex.tsum_exp_neg_quadratic (a := (b / π : ℝ)) p (b / π * x : ℝ)
  --> P : ∑' (n : ℤ), Complex.exp (-↑π * ↑(b / π) * ↑n ^ 2 + 2 * ↑π * ↑(b / π * x) * ↑n) = 1 / ↑(b / π) ^ (1 / 2) * ∑' (n : ℤ), Complex.exp (-↑π / ↑(b / π) * (↑n + Complex.I * ↑(b / π * x)) ^ 2)
  have b0 : (b : ℂ) ≠ 0 := mod_cast h.ne'
  have e (n : ℤ) : Complex.exp (-π * (b / π : ℝ) * n ^ 2 + 2 * π * (b / π * x : ℝ) * n) = (exp (b * x ^ 2) * g1 b x n : ℝ) := by
    rw [g1, ← exp_add]; push_cast; congr 1; field_simp; /-> ⊢ ↑n * (-↑n + 2 * ↑x) = ↑x ^ 2 + -(↑n - ↑x) ^ 2 -/ ring
  have ge {q : ℝ} (a : 0 < q) (b : q < 1) : HasSum (fun n : ℤ => q ^ n.natAbs) (2 / (1 - q) - 1) := by
    have := hasSum_geometric_of_lt_one a.le b
    --> this : HasSum (fun n => q ^ n) (1 - q)⁻¹
    have := HasSum.of_nat_of_neg (f := fun n : ℤ => q ^ n.natAbs) (by simpa using this) (by simpa using this)
    --> this : HasSum (fun n => q ^ n.natAbs) ((1 - q)⁻¹ + (1 - q)⁻¹ - q ^ Int.natAbs 0)
    simpa [div_eq_mul_inv, two_mul] using this
  have sq (n : ℤ) : (n.natAbs : ℝ) ≤ n ^ 2 := by have := Int.natAbs_le_self_sq n; rw [← Int.cast_natCast]; /-> this : ↑n.natAbs ≤ n ^ 2  ⊢ ↑↑n.natAbs ≤ ↑n ^ 2 -/ exact_mod_cast this
  have S : Summable fun n : ℤ => g1 b x n := by
    refine .of_nonneg_of_le (fun _ => (g1_pos ..).le) (fun n => ?_) ((ge (exp_pos (-(b / 2))) (by simpa)).summable.mul_left (exp (b * x ^ 2)))
    --> n : ℤ  ⊢ g1 b x ↑n ≤ rexp (b * x ^ 2) * rexp (-(b / 2)) ^ n.natAbs
    rw [← exp_nat_mul, ← exp_add, g1, exp_le_exp]; /-> ⊢ -(b * (↑n - x) ^ 2) ≤ b * x ^ 2 + ↑n.natAbs * -(b / 2) -/ nlinarith [sq n, sq_nonneg (n - 2 * x)]
  refine (S.sum_le_tsum s fun _ _ => (g1_pos ..).le).trans (le_of_mul_le_mul_left ?_ (exp_pos (b * x ^ 2)))
  --> ⊢ rexp (b * x ^ 2) * ∑' (i : ℤ), g1 b x ↑i ≤ rexp (b * x ^ 2) * theta b
  simp only [e, ← Complex.ofReal_tsum, tsum_mul_left, csq p.le] at P
  --> P : ↑(rexp (b * x ^ 2) * ∑' (x_1 : ℤ), g1 b x ↑x_1) = 1 / ↑√(b / π) * …
  refine (congrArg Complex.re P).le.trans ((Complex.re_le_norm _).trans ?_)
  --> ⊢ ‖1 / ↑√(b / π) * ∑' (n : ℤ), Complex.exp (-↑π / ↑(b / π) * (↑n + Complex.I * ↑(b / π * x)) ^ 2)‖ ≤ rexp (b * x ^ 2) * theta b
  rw [theta, mul_left_comm]
  --> ⊢ … ≤ √(π / b) * (rexp (b * x ^ 2) * (2 / (1 - rexp (-(π ^ 2 / b))) - 1))
  refine norm_mul_le_of_le (by simp [sqrt_div, h.le, abs_of_nonneg]) (tsum_of_norm_bounded ((ge (exp_pos _) (by simp; positivity)).mul_left _) fun n => ?_)
  --> n : ℤ  ⊢ ‖…‖ ≤ rexp (b * x ^ 2) * rexp (-(π ^ 2 / b)) ^ n.natAbs
  rw [← exp_nat_mul, ← exp_add, Complex.norm_exp, exp_le_exp]
  --> ⊢ (-↑π / ↑(b / π) * (↑n + Complex.I * ↑(b / π * x)) ^ 2).re ≤ b * x ^ 2 + ↑n.natAbs * -(π ^ 2 / b)
  rw [show (-π / (b / π : ℝ) * (n + Complex.I * (b / π * x : ℝ)) ^ 2 : ℂ) = (b * x ^ 2 - π ^ 2 / b * n ^ 2 : ℝ) - (2 * π * n * x : ℝ) * Complex.I by
    push_cast; field_simp; ring_nf; simp; try ring]
  --> ⊢ (↑(b * x ^ 2 - π ^ 2 / b * ↑n ^ 2) - ↑(2 * π * ↑n * x) * Complex.I).re ≤ b * x ^ 2 + ↑n.natAbs * -(π ^ 2 / b)
  rw [Complex.sub_re, Complex.ofReal_re, Complex.mul_I_re, Complex.ofReal_im]
  --> ⊢ b * x ^ 2 - π ^ 2 / b * ↑n ^ 2 - -0 ≤ b * x ^ 2 + ↑n.natAbs * -(π ^ 2 / b)
  linear_combination π ^ 2 / b * sq n
lemma lattice {a h : ℝ} (a0 : 0 < a) (hh : 0 < h) (s : Finset ℕ) (I : ℕ → ℕ → ℕ) (o : ℝ) (inj : Set.InjOn (fun k => (I k 0, I k 1, I k 2)) s) (x y : Space) :
    ∑ k ∈ s, G a (fun d => (I k d - o) * h) x * G a (fun d => (I k d - o) * h) y ≤ theta (2 * a * h ^ 2) ^ 3 * exp (-(a / 2 * ‖x - y‖ ^ 2)) := by
  let f (d : Fin 3) (n : ℕ) := g1 (2 * a * h ^ 2) ((x d + y d) / 2 / h + o) n
  have f0 (d n) : 0 ≤ f d n := (g1_pos ..).le
  rw [sum_congr rfl (g := fun k => f 0 (I k 0) * (f 1 (I k 1) * f 2 (I k 2)) * exp (-(a / 2 * ‖x - y‖ ^ 2))) fun k _ => by
    --> k : ℕ;  x✝ : k ∈ s  ⊢ … = f 0 (I k 0) * (f 1 (I k 1) * f 2 (I k 2)) * rexp (-(a / 2 * ‖x - y‖ ^ 2))
    simp only [G, f, g1, ← exp_add, nsq, PiLp.sub_apply]; congr 1; field_simp; ring, ← sum_mul]
  --> ⊢ (∑ i ∈ s, f 0 (I i 0) * (f 1 (I i 1) * f 2 (I i 2))) * rexp (-(a / 2 * ‖x - y‖ ^ 2)) ≤ …
  refine mul_le_mul_of_nonneg_right ?_ (exp_pos _).le
  --> ⊢ ∑ i ∈ s, f 0 (I i 0) * (f 1 (I i 1) * f 2 (I i 2)) ≤ theta (2 * a * h ^ 2) ^ 3
  have t (d) (t : Finset ℕ) : ∑ n ∈ t, f d n ≤ theta (2 * a * h ^ 2) := by
    simpa using theta_le (b := 2 * a * h ^ 2) (by positivity) _ (t.map Nat.castEmbedding)
  clear_value f
  have t0 := t 0 ∅; rw [sum_empty] at t0
  --> t0 : 0 ≤ theta (2 * a * h ^ 2)
  refine (sum_image (f := fun p : ℕ × ℕ × ℕ => f 0 p.1 * (f 1 p.2.1 * f 2 p.2.2)) inj).ge.trans ((sum_le_sum_of_subset_of_nonneg
    (t := s.image (I · 0) ×ˢ s.image (I · 1) ×ˢ s.image (I · 2)) (image_subset_iff.2 fun k hk => mem_product.2 ⟨mem_image_of_mem _ hk, mem_product.2 ⟨mem_image_of_mem _ hk, mem_image_of_mem _ hk⟩⟩) fun _ _ _ => mul_nonneg (f0 ..) (mul_nonneg (f0 ..) (f0 ..))).trans ?_)
  --> ⊢ ∑ i ∈ image (fun x => I x 0) s ×ˢ image (fun x => I x 1) s ×ˢ image (fun x => I x 2) s, f 0 i.1 * (f 1 i.2.1 * f 2 i.2.2) ≤ theta (2 * a * h ^ 2) ^ 3
  simp only [sum_product, ← mul_sum, ← sum_mul, pow_three]
  --> ⊢ (∑ i ∈ image (fun x => I x 0) s, f 0 i) * ((∑ i ∈ image (fun x => I x 1) s, f 1 i) * ∑ i ∈ image (fun x => I x 2) s, f 2 i) ≤ theta (2 * a * h ^ 2) * (theta (2 * a * h ^ 2) * theta (2 * a * h ^ 2))
  have n (d) (t : Finset ℕ) : 0 ≤ ∑ n ∈ t, f d n := sum_nonneg fun _ _ => f0 ..
  exact mul_le_mul (t ..) (mul_le_mul (t ..) (t ..) (n ..) t0) (mul_nonneg (n ..) (n ..)) t0
def ov (a : ℝ) (z : ℕ → ℝ) (b : ℝ) (w : ℕ → ℝ) := √(π / (a + b)) ^ 3 * (g1 (a * b / (a + b)) (z 0) (w 0) * g1 (a * b / (a + b)) (z 1) (w 1) * g1 (a * b / (a + b)) (z 2) (w 2))
def GV (a : ℝ) (z : ℕ → ℝ) : V := T3 fun d => g1 a (z d)
lemma ip_GV {a b} (p : 0 < a) (q : 0 < b) (z w) : ip (GV a z) (GV b w) = ov a z b w := by
  rw [GV, GV, ip_T3 (fun _ _ => g1_bi p _) (fun _ _ => g1_bi q _)]; simp only [g1_ov (add_pos p q), ov]; /-> ⊢ √(π / (a + b)) * g1 (a * b / (a + b)) (z 0) (w 0) * (√(π / (a + b)) * g1 (a * b / (a + b)) (z 1) (w 1)) * (√(π / (a + b)) * g1 (a * b / (a + b)) (z 2) (w 2)) = √(π / (a + b)) ^ 3 * (g1 (a * b / (a + b)) (z 0) (w 0) * g1 (a * b / (a + b)) (z 1) (w 1) * g1 (a * b / (a + b)) (z 2) (w 2)) -/ ring
def wb (b e : ℝ) := e * b / (b - e)
def wk (b e : ℝ) (z : ℕ → ℝ) (f : ℝ) (w : ℕ → ℝ) := ov (wb b e) z (wb b f) w * √(π / (b + b)) ^ 3 / √(π / (wb b e + b)) ^ 3 / √(π / (wb b f + b)) ^ 3
lemma wide {N n} {b : ℝ} (p : 0 < b) (q e : ℕ → ℝ) (z : ℕ → ℕ → ℝ) (he : ∀ j < n, 0 < e j ∧ e j < b) (x : Fin N → Space) :
    2 * ∑ i, ∑ j ∈ range n, q j * G (e j) (z j) (x i) ≤ (∑ i, ∑ j, exp (-(b / 2 * ‖x i - x j‖ ^ 2))) +
      ∑ j ∈ range n, ∑ k ∈ range n, q j * q k * wk b (e j) (z j) (e k) (z k) := by
  have w0 (j) (hj : j < n) : 0 < wb b (e j) := div_pos (mul_pos (he j hj).1 p) (sub_pos.2 (he j hj).2)
  let u := (√(π / (b + b)) ^ 3)⁻¹ • ∑ i, GV b fun d => if d = 0 then x i 0 else if d = 1 then x i 1 else x i 2
  let v := ∑ j ∈ range n, (q j / √(π / (wb b (e j) + b)) ^ 3) • GV (wb b (e j)) (z j)
  have : 2 * (√(π / (b + b)) ^ 3 * ip v u) ≤ √(π / (b + b)) ^ 3 * ip u u + √(π / (b + b)) ^ 3 * ip v v := by
    have := ip_nn (u - v); simp only [map_sub, LinearMap.sub_apply, ip_comm u v] at this
    --> this : 0 ≤ (ip u) u - (ip v) u - ((ip v) u - (ip v) v)
    linear_combination √(π / (b + b)) ^ 3 * this
  simp only [u, v, smul_sum, map_sum, LinearMap.sum_apply, map_smul, LinearMap.smul_apply, smul_eq_mul, mul_sum] at this ⊢
  --> ⊢ ∑ x_1, ∑ i ∈ range n, 2 * (q i * G (e i) (z i) (x x_1)) ≤ …
  refine le_of_eq_of_le (sum_congr rfl fun i _ => sc fun j hj => ?_) (this.trans_eq (congrArg₂ _ (sum_congr rfl fun i _ => sum_congr rfl fun j _ => ?_) (sum_comm.trans (sc fun j hj => sc fun k hk => ?_))))
  --> i : Fin N;  x✝ : i ∈ univ;  j : ℕ;  hj : j < n
  --> ⊢ 2 * (q j * G (e j) (z j) (x i)) = 2 * (√(π / (b + b)) ^ 3 * ((√(π / (b + b)) ^ 3)⁻¹ * (q j / √(π / (wb b (e j) + b)) ^ 3 * (ip (GV (wb b (e j)) (z j))) (GV b fun d => if d = 0 then (x i).ofLp 0 else if d = 1 then (x i).ofLp 1 else (x i).ofLp 2))))
  · have w := w0 j hj; have := sub_pos.2 (he j hj).2; have := (he j hj).1
    --> w : 0 < wb b (e j);  this✝ : 0 < b - e j;  this : 0 < e j
    rw [ip_GV w p, ov, show wb b (e j) * b / (wb b (e j) + b) = e j by unfold wb; field_simp; /-> ⊢ b = e j + (b - e j) -/ ring]
    change _ = 2 * (_ * (_ * (_ * (_ * G (e j) (z j) (x i))))); /-> ⊢ 2 * (q j * G (e j) (z j) (x i)) = 2 * (√(π / (b + b)) ^ 3 * ((√(π / (b + b)) ^ 3)⁻¹ * (q j / √(π / (wb b (e j) + b)) ^ 3 * (√(π / (wb b (e j) + b)) ^ 3 * G (e j) (z j) (x i))))) -/ field_simp
  --> i : Fin N;  x✝¹ : i ∈ univ;  j : Fin N;  x✝ : j ∈ univ
  --> ⊢ √(π / (b + b)) ^ 3 * ((√(π / (b + b)) ^ 3)⁻¹ * ((√(π / (b + b)) ^ 3)⁻¹ * (ip (GV b fun d => if d = 0 then (x j).ofLp 0 else if d = 1 then (x j).ofLp 1 else (x j).ofLp 2)) (GV b fun d => if d = 0 then (x i).ofLp 0 else if d = 1 then (x i).ofLp 1 else (x i).ofLp 2))) = rexp (-(b / 2 * ‖x i - x j‖ ^ 2))
  · rw [ip_GV p p, ov, show b * b / (b + b) = b / 2 by field_simp; ring, mul_inv_cancel_left₀ (by positivity), inv_mul_cancel_left₀ (by positivity)]
    simp [g1, ← exp_add, nsq]; /-> ⊢ -(b / 2 * ((x i).ofLp 0 - (x j).ofLp 0) ^ 2) + -(b / 2 * ((x i).ofLp 1 - (x j).ofLp 1) ^ 2) + -(b / 2 * ((x i).ofLp 2 - (x j).ofLp 2) ^ 2) = -(b / 2 * (((x i).ofLp 0 - (x j).ofLp 0) ^ 2 + ((x i).ofLp 1 - (x j).ofLp 1) ^ 2 + ((x i).ofLp 2 - (x j).ofLp 2) ^ 2)) -/ ring
  --> j : ℕ;  hj : j < n;  k : ℕ;  hk : k < n
  --> ⊢ √(π / (b + b)) ^ 3 * (q k / √(π / (wb b (e k) + b)) ^ 3 * (q j / √(π / (wb b (e j) + b)) ^ 3 * (ip (GV (wb b (e j)) (z j))) (GV (wb b (e k)) (z k)))) = …
  · rw [ip_GV (w0 j hj) (w0 k hk), wk]; /-> ⊢ √(π / (b + b)) ^ 3 * (q k / √(π / (wb b (e k) + b)) ^ 3 * (q j / √(π / (wb b (e j) + b)) ^ 3 * ov (wb b (e j)) (z j) (wb b (e k)) (z k))) = q j * q k * (ov (wb b (e j)) (z j) (wb b (e k)) (z k) * √(π / (b + b)) ^ 3 / √(π / (wb b (e j) + b)) ^ 3 / √(π / (wb b (e k) + b)) ^ 3) -/ ring
end HP
end
end

section
open MeasureTheory Finset Real
noncomputable section
namespace HP
open Function
abbrev Cf := Fin 18 → Space
lemma BI.abs {f : Space → ℝ} (h : BI f) : BI fun x => |f x| := ⟨h.1.abs, by simpa using h.2⟩
def Ws : Submodule ℝ (Cf → ℝ) where
  carrier := {f | Continuous f ∧ ∃ (w : Space → ℝ) (C : ℝ), BI w ∧ (∀ y, 0 ≤ w y) ∧ 0 ≤ C ∧ ∀ x, |f x| ≤ C * ∏ i, w (x i)}
  add_mem' := by
    --> ⊢ ∀ {a b : Cf → ℝ}, a ∈ {f | Continuous f ∧ ∃ w C, BI w ∧ (∀ (y : Space), 0 ≤ w y) ∧ 0 ≤ C ∧ ∀ (x : Cf), |f x| ≤ C * ∏ i, w (x i)} → b ∈ {f | Continuous f ∧ ∃ w C, BI w ∧ (∀ (y : Space), 0 ≤ w y) ∧ 0 ≤ C ∧ ∀ (x : Cf), |f x| ≤ C * ∏ i, w (x i)} → a + b ∈ {f | Continuous f ∧ ∃ w C, BI w ∧ (∀ (y : Space), 0 ≤ w y) ∧ 0 ≤ C ∧ ∀ (x : Cf), |f x| ≤ C * ∏ i, w (x i)}
    rintro f g ⟨a, w, C, b, p, C0, h⟩ ⟨a', w', C', b', p', C0', h'⟩
    --> f g : Cf → ℝ;  a : Continuous f;  w : Space → ℝ;  C : ℝ;  b : BI w;  p : ∀ (y : Space), 0 ≤ w y
    --> C0 : 0 ≤ C;  h : ∀ (x : Cf), |f x| ≤ C * ∏ i, w (x i);  a' : Continuous g;  w' : Space → ℝ;  C' : ℝ
    --> b' : BI w';  p' : ∀ (y : Space), 0 ≤ w' y;  C0' : 0 ≤ C';  h' : ∀ (x : Cf), |g x| ≤ C' * ∏ i, w' (x i)
    --> ⊢ f + g ∈ {f | Continuous f ∧ ∃ w C, BI w ∧ (∀ (y : Space), 0 ≤ w y) ∧ 0 ≤ C ∧ ∀ (x : Cf), |f x| ≤ C * ∏ i, w (x i)}
    refine ⟨a.add a', _, C + C', b.add b', fun y => add_nonneg (p y) (p' y), by positivity, fun x => (abs_add_le _ _).trans ((add_le_add (h x) (h' x)).trans ?_)⟩
    --> x : Cf  ⊢ C * ∏ i, w (x i) + C' * ∏ i, w' (x i) ≤ (C + C') * ∏ i, (w (x i) + w' (x i))
    rw [add_mul]; /-> ⊢ C * ∏ i, w (x i) + C' * ∏ i, w' (x i) ≤ C * ∏ i, (w (x i) + w' (x i)) + C' * ∏ i, (w (x i) + w' (x i)) -/ gcongr <;> simp [p, p']
  zero_mem' := ⟨continuous_const, _, 0, BI.zero, by simp⟩
  smul_mem' := by
    --> ⊢ ∀ (c : ℝ) {x : Cf → ℝ}, x ∈ {f | Continuous f ∧ ∃ w C, BI w ∧ (∀ (y : Space), 0 ≤ w y) ∧ 0 ≤ C ∧ ∀ (x : Cf), |f x| ≤ C * ∏ i, w (x i)} → c • x ∈ {f | Continuous f ∧ ∃ w C, BI w ∧ (∀ (y : Space), 0 ≤ w y) ∧ 0 ≤ C ∧ ∀ (x : Cf), |f x| ≤ C * ∏ i, w (x i)}
    rintro c f ⟨a, w, C, b, p, C0, h⟩
    --> c : ℝ;  f : Cf → ℝ;  a : Continuous f;  w : Space → ℝ;  C : ℝ;  b : BI w;  p : ∀ (y : Space), 0 ≤ w y
    --> C0 : 0 ≤ C;  h : ∀ (x : Cf), |f x| ≤ C * ∏ i, w (x i)
    --> ⊢ c • f ∈ {f | Continuous f ∧ ∃ w C, BI w ∧ (∀ (y : Space), 0 ≤ w y) ∧ 0 ≤ C ∧ ∀ (x : Cf), |f x| ≤ C * ∏ i, w (x i)}
    refine ⟨a.const_smul c, w, |c| * C, b, p, by positivity, fun x => ?_⟩
    --> x : Cf  ⊢ |(c • f) x| ≤ |c| * C * ∏ i, w (x i)
    simp only [Pi.smul_apply, smul_eq_mul, abs_mul, mul_assoc]; gcongr; /-> ⊢ |f x| ≤ C * ∏ i, w (x i) -/ exact h x
def W : Type := Ws
instance : AddCommGroup W := inferInstanceAs (AddCommGroup Ws)
instance : Module ℝ W := inferInstanceAs (Module ℝ Ws)
@[coe] def W.f (u : W) : Cf → ℝ := Subtype.val u
instance : CoeFun W (fun _ => Cf → ℝ) := ⟨W.f⟩
lemma W.p (u : W) : u.f ∈ Ws := Subtype.prop u
@[fun_prop] lemma W.c (u : W) : Continuous u.f := u.p.1
@[ext] lemma W.ext {u v : W} (h : ∀ x, u x = v x) : u = v := Subtype.ext (funext h)
@[simp] lemma W.add (u v : W) (x) : (u + v) x = u x + v x := rfl
@[simp] lemma W.neg (u : W) (x) : (-u) x = -u x := rfl
@[simp] lemma W.zero (x) : (0 : W) x = 0 := rfl
@[simp] lemma W.smul (c : ℝ) (v : W) (x) : (c • v) x = c * v x := rfl
@[simp] lemma W.sum (s : Finset (Fin 18)) (v : _ → W) (x) : (∑ i ∈ s, v i) x = ∑ i ∈ s, v i x := by
  induction s using Finset.induction <;> simp [*]
lemma W.bi (A : W) : BI A.f := by
  obtain ⟨a, w, C, ⟨b, B, hB⟩, p, C0, h⟩ := A.p
  --> a : Continuous ↑A;  w : Space → ℝ;  C : ℝ;  b : Integrable w volume;  B : ℝ
  --> hB : ∀ (x : Space), |w x| ≤ B;  p : ∀ (y : Space), 0 ≤ w y;  C0 : 0 ≤ C
  --> h : ∀ (x : Cf), |↑A x| ≤ C * ∏ i, w (x i)
  refine ⟨((Integrable.fintype_prod fun _ => b).const_mul C).mono' a.aestronglyMeasurable (.of_forall h), C * ∏ _ : Fin 18, B, fun x => (h x).trans ?_⟩
  --> x : Cf  ⊢ C * ∏ i, w (x i) ≤ C * ∏ x, B
  gcongr; /-> ⊢ ∀ i ∈ univ, 0 ≤ w (x i) -/ exacts [fun _ _ => p _, le_of_abs_le (hB _)]
lemma prod_up (w : Space → ℝ) (x : Cf) (i y) : ∏ j, w (update x i y j) = w y * ∏ j, w (x (i.succAbove j)) := by
  rw [Fin.prod_univ_succAbove _ i]; /-> ⊢ w (update x i y i) * ∏ i_1, w (update x i y (i.succAbove i_1)) = w y * ∏ j, w (x (i.succAbove j)) -/ simp
def wp : W →ₗ[ℝ] W →ₗ[ℝ] ℝ := LinearMap.mk₂ ℝ (fun u v => ∫ x, u x * v x)
  (fun a b c => by simpa [add_mul] using integral_add (a.bi.mul c.bi).1 (b.bi.mul c.bi).1)
  (fun a b c => by simp [mul_assoc, integral_const_mul])
  (fun a b c => by simpa [mul_add] using integral_add (a.bi.mul b.bi).1 (a.bi.mul c.bi).1)
  (fun a b c => by simp [mul_left_comm _ a, integral_const_mul])
lemma wp_def (u v : W) : wp u v = ∫ x, u x * v x := rfl
lemma wp_comm (u v : W) : wp u v = wp v u := by simp [wp_def, mul_comm]
lemma wp_nn (u : W) : 0 ≤ wp u u := integral_nonneg fun _ => mul_self_nonneg _
structure Vc where
  v : V
  c : Continuous v.f
def R1 (i : Fin 18) (u v : Vc) (A : W) : W := (⟨fun x => u.v (x i) * ∫ y, v.v y * A (update x i y), by
  --> ⊢ (fun x => ↑u.v (x i) * ∫ (y : Space), ↑v.v y * ↑A (update x i y)) ∈ Ws
  obtain ⟨a, w, C, b, p, C0, h⟩ := A.p
  --> a : Continuous ↑A;  w : Space → ℝ;  C : ℝ;  b : BI w;  p : ∀ (y : Space), 0 ≤ w y;  C0 : 0 ≤ C
  --> h : ∀ (x : Cf), |↑A x| ≤ C * ∏ i, w (x i)
  obtain ⟨B, hB⟩ := A.bi.2
  --> B : ℝ;  hB : ∀ (x : Cf), |↑A x| ≤ B
  have := v.c
  --> this : Continuous ↑v.v
  refine ⟨(u.c.comp (continuous_apply i)).mul (continuous_of_dominated (bound := fun y => ‖v.v y‖ * B) (fun x => Continuous.aestronglyMeasurable (by fun_prop))
    (fun x => .of_forall fun y => norm_mul_le_of_le le_rfl (hB _)) (v.v.bi.1.norm.mul_const _) (.of_forall fun y => by fun_prop)),
    _, C * ∫ y, |v.v y| * w y, b.add u.v.bi.abs, fun y => add_nonneg (p y) (abs_nonneg _), ?_⟩
  --> ⊢ 0 ≤ C * ∫ (y : Space), |↑v.v y| * w y ∧ ∀ (x : Cf), |… x| ≤ (C * ∫ (y : Space), |↑v.v y| * w y) * ∏ i, (w (x i) + |↑u.v (x i)|)
  have I0 : 0 ≤ ∫ y, |v.v y| * w y := integral_nonneg fun y => mul_nonneg (abs_nonneg _) (p y)
  refine ⟨by positivity, fun x => (norm_mul_le_of_le (α := ℝ) le_rfl (norm_integral_le_of_norm_le ((v.v.bi.abs.mul b).1.const_mul (C * ∏ j, w (x (i.succAbove j))))
    (.of_forall fun y => (norm_mul_le_of_le le_rfl (h _)).trans_eq (by rw [prod_up, norm_eq_abs]; ring)))).trans ?_⟩
  --> x : Cf  ⊢ ‖↑u.v (x i)‖ * ∫ (x_1 : Space), (C * ∏ j, w (x (i.succAbove j))) * (|↑v.v x_1| * w x_1) ≤ …
  rw [integral_const_mul, Fin.prod_univ_succAbove _ i]
  --> ⊢ ‖↑u.v (x i)‖ * ((C * ∏ j, w (x (i.succAbove j))) * ∫ (a : Space), |↑v.v a| * w a) ≤ (C * ∫ (y : Space), |↑v.v y| * w y) * ((w (x i) + |↑u.v (x i)|) * ∏ i_1, (w (x (i.succAbove i_1)) + |↑u.v (x (i.succAbove i_1))|))
  trans (C * ∫ y, |v.v y| * w y) * (|u.v (x i)| * ∏ j, w (x (i.succAbove j)))
  --> ⊢ … ≤ (C * ∫ (y : Space), |↑v.v y| * w y) * (|↑u.v (x i)| * ∏ j, w (x (i.succAbove j)))
  · rw [norm_eq_abs]; /-> ⊢ |↑u.v (x i)| * … ≤ … -/ linarith
  --> ⊢ (C * ∫ (y : Space), |↑v.v y| * w y) * (|↑u.v (x i)| * ∏ j, w (x (i.succAbove j))) ≤ …
  · have := p (x i)
    --> this : 0 ≤ w (x i)
    exact mul_le_mul_of_nonneg_left (mul_le_mul (by linarith) (prod_le_prod (fun _ _ => p _) (by simp)) (prod_nonneg fun _ _ => p _) (by positivity)) (by positivity)⟩ : Ws)
lemma R1_f (i u v A x) : R1 i u v A x = u.v (x i) * ∫ y, v.v y * A (update x i y) := rfl
def Mu (i : Fin 18) {f} (hf : CB f) (A : W) : W := (⟨fun x => f (x i) * A x, by
  --> ⊢ (fun x => f (x i) * ↑A x) ∈ Ws
  obtain ⟨a, w, C, b, p, C0, h⟩ := A.p
  --> a : Continuous ↑A;  w : Space → ℝ;  C : ℝ;  b : BI w;  p : ∀ (y : Space), 0 ≤ w y;  C0 : 0 ≤ C
  --> h : ∀ (x : Cf), |↑A x| ≤ C * ∏ i, w (x i)
  obtain ⟨c, B, hB⟩ := hf
  --> c : Continuous f;  B : ℝ;  hB : ∀ (x : Space), |f x| ≤ B
  exact ⟨(c.comp (continuous_apply i)).mul a, w, B * C, b, p, mul_nonneg ((abs_nonneg _).trans (hB 0)) C0, fun x =>
    (norm_mul_le_of_le (α := ℝ) (hB _) (h x)).trans_eq (by ring)⟩⟩ : Ws)
lemma Mu_f (i) {f} (hf : CB f) (A x) : Mu i hf A x = f (x i) * A x := rfl
def ins (i : Fin 18) (y : Space) (z : Fin 17 → Space) : Cf := i.insertNth y z
@[simp] lemma ins_i (i y z) : ins i y z i = y := by simp [ins]
@[simp] lemma ins_up (i y z w) : update (ins i y z) i w = ins i w z := by simp [ins]
def sl (A : W) (i : Fin 18) (z : Fin 17 → Space) : V := toV fun y => A (ins i y z)
lemma sl_f (A i z) : (sl A i z).f = fun y => A (ins i y z) := by
  obtain ⟨a, w, C, b, p, C0, h⟩ := A.p
  --> a : Continuous ↑A;  w : Space → ℝ;  C : ℝ;  b : BI w;  p : ∀ (y : Space), 0 ≤ w y;  C0 : 0 ≤ C
  --> h : ∀ (x : Cf), |↑A x| ≤ C * ∏ i, w (x i)
  refine toV_f ⟨((b.1.mul_const (∏ j, w (ins i 0 z (i.succAbove j)))).const_mul C).mono' (Continuous.aestronglyMeasurable (by unfold ins; fun_prop)) (.of_forall fun y => ?_), A.bi.2.imp fun _ h _ => h _⟩
  --> y : Space  ⊢ ‖↑A (ins i y z)‖ ≤ C * (w y * ∏ j, w (ins i 0 z (i.succAbove j)))
  rw [← prod_up, ins_up]; /-> ⊢ ‖↑A (ins i y z)‖ ≤ C * ∏ j, w (ins i y z j) -/ exact h _
lemma fub {F : Cf → ℝ} (h : Integrable F) (i) : Integrable (fun z => ∫ y, F (ins i y z)) ∧ ∫ x, F x = ∫ z, ∫ y, F (ins i y z) := by
  have m := (volume_preserving_piFinSuccAbove (fun _ => Space) i).symm
  --> m : MeasurePreserving (⇑(MeasurableEquiv.piFinSuccAbove (fun x => Space) i).symm) volume volume
  have j := m.integrable_comp_of_integrable h
  --> j : Integrable (F ∘ ⇑(MeasurableEquiv.piFinSuccAbove (fun x => Space) i).symm) volume
  exact ⟨j.integral_prod_right, (m.integral_comp' F).symm.trans (integral_prod_symm _ j)⟩
lemma wp_R (i u v A B) : Integrable (fun z => ip u.v (sl A i z) * ip v.v (sl B i z)) ∧ wp A (R1 i u v B) = ∫ z, ip u.v (sl A i z) * ip v.v (sl B i z) := by
  have := fub (A.bi.mul (R1 i u v B).bi).1 i
  --> this : Integrable (fun z => ∫ (y : Space), ↑A (ins i y z) * ↑(R1 i u v B) (ins i y z)) volume ∧ ∫ (x : Cf), ↑A x * ↑(R1 i u v B) x = ∫ (z : Fin 17 → Space) (y : Space), ↑A (ins i y z) * ↑(R1 i u v B) (ins i y z)
  rw [← wp_def] at this
  --> this : … ∧ (wp A) (R1 i u v B) = …
  simp only [R1_f, ins_i, ins_up, ← mul_assoc, integral_mul_const, mul_comm (A.f _) (u.v _)] at this
  --> this : Integrable (fun z => (∫ (a : Space), ↑u.v a * ↑A (ins i a z)) * ∫ (y : Space), ↑v.v y * ↑B (ins i y z)) volume ∧ (wp A) (R1 i u v B) = ∫ (z : Fin 17 → Space), (∫ (a : Space), ↑u.v a * ↑A (ins i a z)) * ∫ (y : Space), ↑v.v y * ↑B (ins i y z)
  simpa only [ip_def, sl_f] using this
lemma R_adj (i u v A B) : wp (R1 i u v A) B = wp A (R1 i v u B) := by
  rw [wp_comm, (wp_R ..).2, (wp_R ..).2]; /-> ⊢ ∫ (z : Fin 17 → Space), (ip u.v) (sl B i z) * (ip v.v) (sl A i z) = ∫ (z : Fin 17 → Space), (ip v.v) (sl A i z) * (ip u.v) (sl B i z) -/ simp only [mul_comm]
lemma R_comp (i u v u' v' A) : R1 i u v (R1 i u' v' A) = ip v.v u'.v • R1 i u v' A := by
  ext x; simp only [R1_f, W.smul, update_self, update_idem, ← mul_assoc, integral_mul_const, ip_def]; /-> x : Cf  ⊢ (↑u.v (x i) * ∫ (a : Space), ↑v.v a * ↑u'.v a) * ∫ (y : Space), ↑v'.v y * ↑A (update x i y) = (∫ (x : Space), ↑v.v x * ↑u'.v x) * ↑u.v (x i) * ∫ (y : Space), ↑v'.v y * ↑A (update x i y) -/ ring
lemma RR_f {i j} (h : i ≠ j) (u v u' v' A x) : R1 i u v (R1 j u' v' A) x = u.v (x i) * u'.v (x j) * ∫ y, ∫ z, v.v y * v'.v z * A (update (update x i y) j z) := by
  simp only [R1_f, update_of_ne h.symm, ← integral_const_mul]; congr 1; ext; congr 1; ext; /-> x✝¹ x✝ : Space  ⊢ ↑u.v (x i) * (↑v.v x✝¹ * (↑u'.v (x j) * (↑v'.v x✝ * ↑A (update (update x i x✝¹) j x✝)))) = ↑u.v (x i) * ↑u'.v (x j) * (↑v.v x✝¹ * ↑v'.v x✝ * ↑A (update (update x i x✝¹) j x✝)) -/ ring
lemma R_comm {i j} (h : i ≠ j) (u v u' v' A) : R1 i u v (R1 j u' v' A) = R1 j u' v' (R1 i u v A) := by
  ext x
  --> x : Cf  ⊢ ↑(R1 i u v (R1 j u' v' A)) x = ↑(R1 j u' v' (R1 i u v A)) x
  obtain ⟨B, hB⟩ := A.bi.2
  --> B : ℝ;  hB : ∀ (x : Cf), |↑A x| ≤ B
  rw [RR_f h, RR_f h.symm, integral_integral_swap]
  --> ⊢ ↑u.v (x i) * ↑u'.v (x j) * ∫ (y : Space) (x_1 : Space), ↑v.v x_1 * ↑v'.v y * ↑A (update (update x i x_1) j y) = ↑u'.v (x j) * ↑u.v (x i) * ∫ (y : Space) (z : Space), ↑v'.v y * ↑v.v z * ↑A (update (update x j y) i z)
  · simp only [update_comm h, mul_comm (u.v (x i)), mul_comm (v.v _) (v'.v _)]
  --> ⊢ Integrable (uncurry fun y z => ↑v.v y * ↑v'.v z * ↑A (update (update x i y) j z)) (volume.prod volume)
  · exact (v.v.bi.1.mul_prod v'.v.bi.1).mul_bdd (Continuous.aestronglyMeasurable (by fun_prop)) (.of_forall fun _ => hB _)
def AS (A : W) := ∀ i j : Fin 18, i ≠ j → (i.val < 9 ↔ j.val < 9) → ∀ x, A (x ∘ Equiv.swap i j) = -A x
variable {Ψ : W}
lemma R_swap (a : AS Ψ) {i j : Fin 18} (h : i ≠ j) (s : i.val < 9 ↔ j.val < 9) (u v u' v') : R1 i u v (R1 j u' v' Ψ) = -R1 i u v' (R1 j u' v Ψ) := by
  ext x
  --> x : Cf  ⊢ ↑(R1 i u v (R1 j u' v' Ψ)) x = ↑(-R1 i u v' (R1 j u' v Ψ)) x
  have this (y z : Space) : Ψ (update (update x i y) j z) = -Ψ (update (update x j y) i z) := by
    rw [← a i j h s]; congr 1; funext k; simp only [comp, update_apply, Equiv.swap_apply_def]; /-> k : Fin 18  ⊢ (if k = j then z else if k = i then y else x k) = if (if k = i then j else if k = j then i else k) = i then z else if (if k = i then j else if k = j then i else k) = j then y else x (if k = i then j else if k = j then i else k) -/ grind
  rw [R_comm h u v', W.neg, RR_f h, RR_f h.symm]; simp only [this, mul_neg, integral_neg]; /-> ⊢ -(↑u.v (x i) * ↑u'.v (x j) * ∫ (a : Space) (a_1 : Space), ↑v.v a * ↑v'.v a_1 * ↑Ψ (update (update x j a) i a_1)) = -(↑u'.v (x j) * ↑u.v (x i) * ∫ (y : Space) (z : Space), ↑v.v y * ↑v'.v z * ↑Ψ (update (update x j y) i z)) -/ ring
lemma idem {A B : W} {c : ℝ} (c0 : 0 ≤ c) (h : wp B B = c * wp A B) : 0 ≤ wp A B ∧ wp A B ≤ c * wp A A := by
  have := discrim_le_zero (a := wp B B) (b := 2 * wp A B) (c := wp A A) fun t => by
    --> t : ℝ  ⊢ 0 ≤ (wp B) B * (t * t) + 2 * (wp A) B * t + (wp A) A
    have := wp_nn (A + t • B); simp [wp_comm B A] at this; /-> this : 0 ≤ (wp A) A + t * (wp A) B + t * ((wp A) B + t * (wp B) B) -/ linarith
  --> this : discrim ((wp B) B) (2 * (wp A) B) ((wp A) A) ≤ 0
  rw [discrim, h] at this
  --> this : (2 * (wp A) B) ^ 2 - 4 * (c * (wp A) B) * (wp A) A ≤ 0
  have := mul_nonneg c0 (wp_nn A)
  --> this : 0 ≤ c * (wp A) A
  constructor <;> by_contra! k <;> nlinarith
def dG (Ψ : W) (s : Fin 18 → ℝ) (u v : Vc) : W := ∑ i, s i • R1 i u v Ψ
lemma wp_dG (s u v u' v') : wp (dG Ψ s u v) (dG Ψ s u' v') = ip u.v u'.v * wp Ψ (dG Ψ (s * s) v v') +
    ∑ i, ∑ j ∈ univ.erase i, s i * s j * wp Ψ (R1 i v u (R1 j u' v' Ψ)) := by
  rw [dG, LinearMap.map_sum₂]
  --> ⊢ ∑ i, (wp (s i • R1 i u v Ψ)) (dG Ψ s u' v') = …
  simp only [dG, map_sum, mul_sum, ← sum_add_distrib]
  --> ⊢ ∑ i, ∑ x, (wp (s i • R1 i u v Ψ)) (s x • R1 x u' v' Ψ) = ∑ x, ((ip u.v) u'.v * (wp Ψ) ((s * s) x • R1 x v v' Ψ) + ∑ j ∈ univ.erase x, s x * s j * (wp Ψ) (R1 x v u (R1 j u' v' Ψ)))
  refine sum_congr rfl fun i _ => ?_
  --> i : Fin 18;  x✝ : i ∈ univ
  --> ⊢ … = (ip u.v) u'.v * (wp Ψ) ((s * s) i • R1 i v v' Ψ) + ∑ j ∈ univ.erase i, s i * s j * (wp Ψ) (R1 i v u (R1 j u' v' Ψ))
  rw [← add_sum_erase _ _ (mem_univ i)]
  --> ⊢ (wp (s i • R1 i u v Ψ)) (s i • R1 i u' v' Ψ) + ∑ x ∈ univ.erase i, … = …
  simp only [map_smul, LinearMap.smul_apply, R_adj, R_comp, smul_eq_mul, Pi.mul_apply]
  --> ⊢ s i * (s i * ((ip u.v) u'.v * (wp Ψ) (R1 i v v' Ψ))) + ∑ x ∈ univ.erase i, s x * (s i * (wp Ψ) (R1 i v u (R1 x u' v' Ψ))) = (ip u.v) u'.v * (s i * s i * (wp Ψ) (R1 i v v' Ψ)) + …
  exact congrArg₂ _ (by ring) (sum_congr rfl fun _ _ => by ring)
lemma dG_comm (s u v u' v') : wp (dG Ψ s u v) (dG Ψ s u' v') - wp (dG Ψ s v u) (dG Ψ s v' u') =
    ip u.v u'.v * wp Ψ (dG Ψ (s * s) v v') - ip v.v v'.v * wp Ψ (dG Ψ (s * s) u u') := by
  rw [wp_dG, wp_dG, add_sub_add_comm, add_eq_left, sub_eq_zero]
  --> ⊢ ∑ i, ∑ j ∈ univ.erase i, s i * s j * (wp Ψ) (R1 i v u (R1 j u' v' Ψ)) = ∑ i, ∑ j ∈ univ.erase i, s i * s j * (wp Ψ) (R1 i u v (R1 j v' u' Ψ))
  refine sum_congr rfl fun i _ => sum_congr rfl fun j hj => ?_
  --> i : Fin 18;  x✝ : i ∈ univ;  j : Fin 18;  hj : j ∈ univ.erase i
  --> ⊢ s i * s j * (wp Ψ) (R1 i v u (R1 j u' v' Ψ)) = s i * s j * (wp Ψ) (R1 i u v (R1 j v' u' Ψ))
  rw [wp_comm, R_adj, R_adj, R_comm (ne_of_mem_erase hj)]
def sp (p : Bool) (i : Fin 18) : ℝ := if decide (i.val < 9) = p then 1 else 0
lemma sp_sq (p) : sp p * sp p = sp p := by ext; simp only [sp, Pi.mul_apply]; /-> x✝ : Fin 18  ⊢ ((if decide (↑x✝ < 9) = p then 1 else 0) * if decide (↑x✝ < 9) = p then 1 else 0) = if decide (↑x✝ < 9) = p then 1 else 0 -/ split_ifs <;> simp
lemma sp_c (p i j) : sp p i * sp p j = 0 ∨ sp p i * sp p j = 1 ∧ (i.val < 9 ↔ j.val < 9) := by
  unfold sp; /-> ⊢ ((if decide (↑i < 9) = p then 1 else 0) * if decide (↑j < 9) = p then 1 else 0) = 0 ∨ ((if decide (↑i < 9) = p then 1 else 0) * if decide (↑j < 9) = p then 1 else 0) = 1 ∧ (↑i < 9 ↔ ↑j < 9) -/ by_cases a : i.val < 9 <;> by_cases b : j.val < 9 <;> cases p <;> simp only [a, b] <;> simp
lemma dG_one (u v) : dG Ψ 1 u v = dG Ψ (sp true) u v + dG Ψ (sp false) u v := by
  simp only [dG, ← sum_add_distrib]; refine sum_congr rfl fun i _ => ?_
  --> i : Fin 18;  x✝ : i ∈ univ  ⊢ 1 i • R1 i u v Ψ = sp true i • R1 i u v Ψ + sp false i • R1 i u v Ψ
  by_cases a : i.val < 9 <;> simp only [sp, a] <;> simp
lemma dG_xy (a : AS Ψ) (p u v) : wp (dG Ψ (sp p) u v) (dG Ψ (sp p) v u) = ip u.v v.v * wp Ψ (dG Ψ (sp p) v u) := by
  rw [wp_dG, sp_sq, add_eq_left]
  --> ⊢ ∑ i, ∑ j ∈ univ.erase i, sp p i * sp p j * (wp Ψ) (R1 i v u (R1 j v u Ψ)) = 0
  refine sum_eq_zero fun i _ => sum_eq_zero fun j hj => ?_
  --> i : Fin 18;  x✝ : i ∈ univ;  j : Fin 18;  hj : j ∈ univ.erase i
  rcases sp_c p i j with h | ⟨h, k⟩ <;> rw [h]; /-> h : sp p i * sp p j = 0  ⊢ 0 * (wp Ψ) (R1 i v u (R1 j v u Ψ)) = 0 -/ simp
  --> h : sp p i * sp p j = 1;  k : ↑i < 9 ↔ ↑j < 9  ⊢ 1 * (wp Ψ) (R1 i v u (R1 j v u Ψ)) = 0
  have := congrArg (wp Ψ) (R_swap a (ne_of_mem_erase hj).symm k v u v u)
  --> this : (wp Ψ) (R1 i v u (R1 j v u Ψ)) = (wp Ψ) (-R1 i v u (R1 j v u Ψ))
  rw [map_neg] at this; /-> this : (wp Ψ) (R1 i v u (R1 j v u Ψ)) = -(wp Ψ) (R1 i v u (R1 j v u Ψ)) -/ linarith
lemma dG_xx (a : AS Ψ) (p u v) : wp (dG Ψ (sp p) u v) (dG Ψ (sp p) u v) ≤ ip u.v u.v * wp Ψ (dG Ψ (sp p) v v) := by
  rw [wp_dG, sp_sq, add_le_iff_nonpos_right]
  --> ⊢ ∑ i, ∑ j ∈ univ.erase i, sp p i * sp p j * (wp Ψ) (R1 i v u (R1 j u v Ψ)) ≤ 0
  refine sum_nonpos fun i _ => sum_nonpos fun j hj => ?_
  --> i : Fin 18;  x✝ : i ∈ univ;  j : Fin 18;  hj : j ∈ univ.erase i
  rcases sp_c p i j with h | ⟨h, k⟩ <;> rw [h]; /-> h : sp p i * sp p j = 0  ⊢ 0 * (wp Ψ) (R1 i v u (R1 j u v Ψ)) ≤ 0 -/ simp
  --> h : sp p i * sp p j = 1;  k : ↑i < 9 ↔ ↑j < 9  ⊢ 1 * (wp Ψ) (R1 i v u (R1 j u v Ψ)) ≤ 0
  have n := ne_of_mem_erase hj
  --> n : j ≠ i
  rw [R_swap a n.symm k, map_neg, one_mul, neg_nonpos]
  --> ⊢ 0 ≤ (wp Ψ) (R1 i v v (R1 j u u Ψ))
  refine (idem (mul_nonneg (ip_nn v.v) (ip_nn u.v)) ?_).1
  --> ⊢ (wp (R1 i v v (R1 j u u Ψ))) (R1 i v v (R1 j u u Ψ)) = (ip v.v) v.v * (ip u.v) u.v * (wp Ψ) (R1 i v v (R1 j u u Ψ))
  rw [R_adj, R_comp, map_smul, ← R_comm n, R_adj, R_comp, map_smul]; simp only [smul_eq_mul]; /-> ⊢ (ip v.v) v.v * ((ip u.v) u.v * (wp Ψ) (R1 j u u (R1 i v v Ψ))) = (ip v.v) v.v * (ip u.v) u.v * (wp Ψ) (R1 j u u (R1 i v v Ψ)) -/ ring
lemma gram {n} {M : ℕ → ℕ → ℝ} (h : ∀ x : ℕ → ℝ, 0 ≤ ∑ i ∈ range n, ∑ j ∈ range n, x i * M i j * x j) (v : ℕ → W) :
    0 ≤ ∑ i ∈ range n, ∑ j ∈ range n, M i j * wp (v i) (v j) := by
  have b (i j) := ((v i).bi.mul (v j).bi).smul (M i j)
  --> b : ∀ (i j : ℕ), BI fun x => M i j * (↑(v i) x * ↑(v j) x)
  simp only [wp_def, ← integral_const_mul, ← integral_finsetSum _ fun j _ => (b _ j).1]
  --> ⊢ 0 ≤ ∑ x ∈ range n, ∫ (a : Cf), ∑ i ∈ range n, M x i * (↑(v x) a * ↑(v i) a)
  rw [← integral_finsetSum _ fun i _ => (BI.sum _ (b i)).1]
  --> ⊢ 0 ≤ ∫ (a : Cf), ∑ i ∈ range n, ∑ i_1 ∈ range n, M i i_1 * (↑(v i) a * ↑(v i_1) a)
  exact integral_nonneg fun x => (h (v · x)).trans_eq (sc fun _ _ => sc fun _ _ => by ring)
def HasE (Ψ : W) (h : V → ℝ) (e : ℝ) := (∀ i, Integrable fun z => h (sl Ψ i z)) ∧ e = ∑ i, ∫ z, h (sl Ψ i z)
lemma HasE.add {h k a b} (p : HasE Ψ h a) (q : HasE Ψ k b) : HasE Ψ (fun u => h u + k u) (a + b) :=
  ⟨fun i => (p.1 i).add (q.1 i), by simp only [integral_add (p.1 _) (q.1 _), sum_add_distrib, ← p.2, ← q.2]⟩
lemma HasE.smul {h a} (c : ℝ) (p : HasE Ψ h a) : HasE Ψ (fun u => c * h u) (c * a) :=
  ⟨fun i => (p.1 i).const_mul c, by simp only [integral_const_mul, ← mul_sum, ← p.2]⟩
lemma HasE.zero : HasE Ψ (fun _ => 0) 0 := by simp [HasE]
lemma HasE.sum (n) {h : ℕ → V → ℝ} {a : ℕ → ℝ} (p : ∀ i, HasE Ψ (h i) (a i)) : HasE Ψ (fun u => ∑ i ∈ range n, h i u) (∑ i ∈ range n, a i) := by
  induction n with
  --> ⊢ HasE Ψ (fun u => ∑ i ∈ range 0, h i u) (∑ i ∈ range 0, a i)
  | zero => exact .zero
  --> ih : HasE Ψ (fun u => ∑ i ∈ range n, h i u) (∑ i ∈ range n, a i)
  --> ⊢ HasE Ψ (fun u => ∑ i ∈ range (n + 1), h i u) (∑ i ∈ range (n + 1), a i)
  | succ n ih => simpa only [sum_range_succ] using ih.add (p n)
lemma hasE_R (Ψ u v) : HasE Ψ (fun ψ => ip u.v ψ * ip v.v ψ) (wp Ψ (dG Ψ 1 u v)) :=
  ⟨fun i => (wp_R ..).1, by simp [dG, (wp_R ..).2]⟩
def FF (Ψ : W) {f} (hf : CB f) : W := ∑ i, Mu i hf Ψ
lemma FF_f {f} (hf : CB f) (x) : FF Ψ hf x = (∑ i, f (x i)) * Ψ x := by simp only [FF, W.sum, Mu_f, sum_mul]
lemma hasE_F (Ψ) {f} (hf : CB f) : HasE Ψ (fun ψ => ip (ml f ψ) ψ) (wp (FF Ψ hf) Ψ) := by
  have k (i) := fub ((Mu i hf Ψ).bi.mul Ψ.bi).1 i
  --> k : ∀ (i : Fin 18), Integrable (fun z => ∫ (y : Space), ↑(Mu i hf Ψ) (ins i y z) * ↑Ψ (ins i y z)) volume ∧ ∫ (x : Cf), ↑(Mu i hf Ψ) x * ↑Ψ x = ∫ (z : Fin 17 → Space) (y : Space), ↑(Mu i hf Ψ) (ins i y z) * ↑Ψ (ins i y z)
  simp only [← wp_def] at k
  --> k : ∀ (i : Fin 18), … ∧ (wp (Mu i hf Ψ)) Ψ = …
  simp only [Mu_f, ins_i] at k
  --> k : ∀ (i : Fin 18), Integrable (fun z => ∫ (y : Space), f y * ↑Ψ (ins i y z) * ↑Ψ (ins i y z)) volume ∧ (wp (Mu i hf Ψ)) Ψ = ∫ (z : Fin 17 → Space) (y : Space), f y * ↑Ψ (ins i y z) * ↑Ψ (ins i y z)
  simp only [HasE, ip_def, ml_f hf, sl_f, FF, LinearMap.map_sum₂, k]; /-> ⊢ (∀ (i : Fin 18), True) ∧ True -/ simp
def Lo (Ψ : W) (P : Cf → ℝ) (h : V → ℝ) (c : ℝ) := Integrable (fun x => P x * Ψ x ^ 2) ∧ ∃ e, HasE Ψ h e ∧ e + c * wp Ψ Ψ ≤ ∫ x, P x * Ψ x ^ 2
lemma Lo.add {P Q h k a b} (p : Lo Ψ P h a) (q : Lo Ψ Q k b) : Lo Ψ (fun x => P x + Q x) (fun u => h u + k u) (a + b) := by
  obtain ⟨i, e, p, l⟩ := p; obtain ⟨j, f, q, m⟩ := q
  --> i : Integrable (fun x => P x * ↑Ψ x ^ 2) volume;  e : ℝ;  p : HasE Ψ h e
  --> l : e + a * (wp Ψ) Ψ ≤ ∫ (x : Cf), P x * ↑Ψ x ^ 2;  j : Integrable (fun x => Q x * ↑Ψ x ^ 2) volume
  --> f : ℝ;  q : HasE Ψ k f;  m : f + b * (wp Ψ) Ψ ≤ ∫ (x : Cf), Q x * ↑Ψ x ^ 2
  simp only [Lo, add_mul, integral_add i j]
  --> ⊢ Integrable (fun x => P x * ↑Ψ x ^ 2 + Q x * ↑Ψ x ^ 2) volume ∧ ∃ e, HasE Ψ (fun u => h u + k u) e ∧ e + (a * (wp Ψ) Ψ + b * (wp Ψ) Ψ) ≤ (∫ (a : Cf), P a * ↑Ψ a ^ 2) + ∫ (a : Cf), Q a * ↑Ψ a ^ 2
  exact ⟨i.add j, _, p.add q, by linarith⟩
lemma Lo.smul {P h a} {c : ℝ} (p : Lo Ψ P h a) (c0 : 0 ≤ c) : Lo Ψ (fun x => c * P x) (fun u => c * h u) (c * a) := by
  obtain ⟨i, e, p, l⟩ := p
  --> i : Integrable (fun x => P x * ↑Ψ x ^ 2) volume;  e : ℝ;  p : HasE Ψ h e
  --> l : e + a * (wp Ψ) Ψ ≤ ∫ (x : Cf), P x * ↑Ψ x ^ 2
  simp only [Lo, mul_assoc, integral_const_mul]
  --> ⊢ Integrable (fun x => c * (P x * ↑Ψ x ^ 2)) volume ∧ ∃ e, HasE Ψ (fun u => c * h u) e ∧ e + c * (a * (wp Ψ) Ψ) ≤ c * ∫ (a : Cf), P a * ↑Ψ a ^ 2
  exact ⟨i.const_mul c, _, p.smul c, by linear_combination c * l⟩
lemma Lo.mk' {P h c e} (A B : W) (k : ∀ x, P x * Ψ x ^ 2 = A x * B x) (p : HasE Ψ h e) (l : e + c * wp Ψ Ψ ≤ wp A B) : Lo Ψ P h c := by
  simp only [Lo, k]; /-> ⊢ Integrable (fun x => ↑A x * ↑B x) volume ∧ ∃ e, HasE Ψ h e ∧ e + c * (wp Ψ) Ψ ≤ ∫ (x : Cf), ↑A x * ↑B x -/ exact ⟨(A.bi.mul B.bi).1, e, p, l⟩
lemma Lo.const (Ψ) (c : ℝ) : Lo Ψ (fun _ => c) (fun _ => 0) c := .mk' (c • Ψ) Ψ (fun x => by simp; ring) .zero (by simp)
lemma Lo.sum {n} {P : ℕ → Cf → ℝ} {h : ℕ → V → ℝ} {a : ℕ → ℝ} (p : ∀ i < n, Lo Ψ (P i) (h i) (a i)) :
    Lo Ψ (fun x => ∑ i ∈ range n, P i x) (fun u => ∑ i ∈ range n, h i u) (∑ i ∈ range n, a i) := by
  induction n with
  --> p : ∀ i < 0, Lo Ψ (P i) (h i) (a i)
  --> ⊢ Lo Ψ (fun x => ∑ i ∈ range 0, P i x) (fun u => ∑ i ∈ range 0, h i u) (∑ i ∈ range 0, a i)
  | zero => exact .const _ 0
  --> ih : (∀ i < n, Lo Ψ (P i) (h i) (a i)) → Lo Ψ (fun x => ∑ i ∈ range n, P i x) (fun u => ∑ i ∈ range n, h i u) (∑ i ∈ range n, a i)
  --> p : ∀ i < n + 1, Lo Ψ (P i) (h i) (a i)
  --> ⊢ Lo Ψ (fun x => ∑ i ∈ range (n + 1), P i x) (fun u => ∑ i ∈ range (n + 1), h i u) (∑ i ∈ range (n + 1), a i)
  | succ n ih => simpa only [sum_range_succ] using (ih fun i hi => p i (by omega)).add (p n (by omega))
lemma Lo.loc (Ψ) {f} (hf : CB f) : Lo Ψ (fun x => ∑ i, f (x i)) (fun ψ => ip (ml f ψ) ψ) 0 :=
  .mk' (FF Ψ hf) Ψ (fun x => by rw [FF_f]; ring) (hasE_F Ψ hf) (by simp)
lemma Lo.pauli (a : AS Ψ) (u : Vc) : Lo Ψ (fun _ => 0) (fun ψ => ip u.v ψ * ip u.v ψ) (-2 * ip u.v u.v) :=
  .mk' 0 Ψ (by simp) (hasE_R Ψ u u) (by
    --> ⊢ (wp Ψ) (dG Ψ 1 u u) + -2 * (ip u.v) u.v * (wp Ψ) Ψ ≤ (wp 0) Ψ
    have k (p) := (idem (ip_nn _) (dG_xy a p u u)).2
    --> k : ∀ (p : Bool), (wp Ψ) (dG Ψ (sp p) u u) ≤ (ip u.v) u.v * (wp Ψ) Ψ
    rw [dG_one, map_add, LinearMap.map_zero₂]; /-> ⊢ (wp Ψ) (dG Ψ (sp true) u u) + (wp Ψ) (dG Ψ (sp false) u u) + -2 * (ip u.v) u.v * (wp Ψ) Ψ ≤ 0 -/ linarith [k true, k false])
def bmat (n : ℕ) (p q : ℕ → ℝ) (C : ℕ → ℕ → ℝ) (i j : ℕ) : ℝ :=
  if i < n then (if j < n then (if i = j then p i ^ 2 else 0) else 2 * C i (j - n)) else if j < n then 0 else (if i = j then q (i - n) ^ 2 else 0) - 1
def br (n : ℕ) (p q : ℕ → ℝ) (C : ℕ → ℕ → ℝ) (f : Space → ℝ) (Φ β : ℕ → V) (ψ : V) := ∑ m ∈ range n,
  (2 * (ip (ml f (β m)) ψ * ip (Φ m) ψ) + -2 * (ip (ml f (Φ m)) ψ * ip (β m) ψ) + -2 * (p m ^ 2 + q m ^ 2 + p m * q m + C m m) * (ip (β m) ψ * ip (β m) ψ)
    + -2 * (p m ^ 2 + q m ^ 2 - p m * q m) * ip (β m) (β m) * (ip (Φ m) ψ * ip (Φ m) ψ) + ∑ l ∈ range n, 2 * C m l * ip (β m) (β l) * (ip (Φ m) ψ * ip (Φ l) ψ))
lemma Lo.bump (as : AS Ψ) {n p q C f} (hf : CB f) (a : ℝ) (Φ β : ℕ → Vc) (o : ∀ m < n, ∀ l < n, ip (Φ m).v (Φ l).v = (if m = l then 1 else 0) ∧ ip (Φ m).v (β l).v = 0)
    (psd : ∀ x : ℕ → ℝ, 0 ≤ ∑ i ∈ range (n + n), ∑ j ∈ range (n + n), x i * bmat n p q C i j * x j) :
    Lo Ψ (fun x => (∑ i, f (x i) - a) ^ 2) (br n p q C f (fun m => (Φ m).v) fun m => (β m).v) 0 := by
  let fm (u : Vc) : Vc := ⟨ml f u.v, by rw [funext (ml_f hf u.v)]; /-> u : Vc  ⊢ Continuous fun x => f x * ↑u.v x -/ exact hf.1.mul u.c⟩
  refine .mk' (FF Ψ hf - a • Ψ) (FF Ψ hf - a • Ψ) (fun x => by simp [sub_eq_add_neg, FF_f]; ring) (.sum n fun m =>
    (((((hasE_R Ψ (fm (β m)) (Φ m)).smul _).add ((hasE_R Ψ (fm (Φ m)) (β m)).smul _)).add ((hasE_R Ψ (β m) (β m)).smul _)).add ((hasE_R Ψ (Φ m) (Φ m)).smul _)).add (.sum n fun l => (hasE_R Ψ (Φ m) (Φ l)).smul _)) ?_
  obtain ⟨X, hX⟩ : ∃ X : _ → ℕ → W, ∀ s m, X s m = dG Ψ s (Φ m) (β m) + dG Ψ s (β m) (Φ m) := ⟨_, fun _ _ => rfl⟩
  --> X : (Fin 18 → ℝ) → ℕ → W
  --> hX : ∀ (s : Fin 18 → ℝ) (m : ℕ), X s m = dG Ψ s (Φ m) (β m) + dG Ψ s (β m) (Φ m)  ⊢ (long)
  obtain ⟨K, hK⟩ : ∃ X : _ → ℕ → W, ∀ s m, X s m = dG Ψ s (Φ m) (β m) - dG Ψ s (β m) (Φ m) := ⟨_, fun _ _ => rfl⟩
  --> K : (Fin 18 → ℝ) → ℕ → W
  --> hK : ∀ (s : Fin 18 → ℝ) (m : ℕ), K s m = dG Ψ s (Φ m) (β m) - dG Ψ s (β m) (Φ m)  ⊢ (long)
  have XK {s} (hs : s * s = 1) {m l} (hm : m < n) (hl : l < n) : wp (X s m) (K s l) = (if m = l then 1 else 0) * wp Ψ (dG Ψ 1 (β m) (β l)) - ip (β m).v (β l).v * wp Ψ (dG Ψ 1 (Φ m) (Φ l)) := by
    have a := dG_comm (Ψ := Ψ) s (Φ m) (β m) (Φ l) (β l)
    --> a : (wp (dG Ψ s (Φ m) (β m))) (dG Ψ s (Φ l) (β l)) - (wp (dG Ψ s (β m) (Φ m))) (dG Ψ s (β l) (Φ l)) = (ip (Φ m).v) (Φ l).v * (wp Ψ) (dG Ψ (s * s) (β m) (β l)) - (ip (β m).v) (β l).v * (wp Ψ) (dG Ψ (s * s) (Φ m) (Φ l))
    have b := dG_comm (Ψ := Ψ) s (Φ m) (β m) (β l) (Φ l)
    --> b : (wp (dG Ψ s (Φ m) (β m))) (dG Ψ s (β l) (Φ l)) - (wp (dG Ψ s (β m) (Φ m))) (dG Ψ s (Φ l) (β l)) = (ip (Φ m).v) (β l).v * (wp Ψ) (dG Ψ (s * s) (β m) (Φ l)) - (ip (β m).v) (Φ l).v * (wp Ψ) (dG Ψ (s * s) (Φ m) (β l))
    rw [hs, (o m hm l hl).1] at a
    --> a : … = (if m = l then 1 else 0) * (wp Ψ) (dG Ψ 1 (β m) (β l)) - (ip (β m).v) (β l).v * (wp Ψ) (dG Ψ 1 (Φ m) (Φ l))
    rw [(o m hm l hl).2, ip_comm, (o l hl m hm).2] at b
    --> b : … = 0 * (wp Ψ) (dG Ψ (s * s) (β m) (Φ l)) - 0 * (wp Ψ) (dG Ψ (s * s) (Φ m) (β l))
    simp only [hX, hK, map_add, map_sub, LinearMap.add_apply]; /-> ⊢ (wp (dG Ψ s (Φ m) (β m))) (dG Ψ s (Φ l) (β l)) + (wp (dG Ψ s (β m) (Φ m))) (dG Ψ s (Φ l) (β l)) - ((wp (dG Ψ s (Φ m) (β m))) (dG Ψ s (β l) (Φ l)) + (wp (dG Ψ s (β m) (Φ m))) (dG Ψ s (β l) (Φ l))) = … -/ linarith
  have FK (u v) : wp (FF Ψ hf - a • Ψ) (dG Ψ 1 u v - dG Ψ 1 v u) = wp Ψ (dG Ψ 1 (fm u) v) - wp Ψ (dG Ψ 1 (fm v) u) := by
    simp only [dG, ← sum_sub_distrib, map_sum, Pi.one_apply, one_smul]
    --> ⊢ ∑ x, (wp (FF Ψ hf - a • Ψ)) (R1 x u v Ψ - R1 x v u Ψ) = ∑ x, ((wp Ψ) (R1 x (fm u) v Ψ) - (wp Ψ) (R1 x (fm v) u Ψ))
    refine sum_congr rfl fun i _ => ?_
    --> i : Fin 18;  x✝ : i ∈ univ
    --> ⊢ (wp (FF Ψ hf - a • Ψ)) (R1 i u v Ψ - R1 i v u Ψ) = (wp Ψ) (R1 i (fm u) v Ψ) - (wp Ψ) (R1 i (fm v) u Ψ)
    have ad (i A B) : wp (Mu i hf A) B = wp A (Mu i hf B) := by simp only [wp_def, Mu_f]; congr 1; ext; /-> x✝ : Cf  ⊢ f (x✝ i) * ↑A x✝ * ↑B x✝ = ↑A x✝ * (f (x✝ i) * ↑B x✝) -/ ring
    have e (u v) : Mu i hf (R1 i u v Ψ) = R1 i (fm u) v Ψ := by ext; /-> x✝ : Cf  ⊢ ↑(Mu i hf (R1 i u v Ψ)) x✝ = ↑(R1 i (fm u) v Ψ) x✝ -/ simp only [Mu_f, R1_f, fm, ml_f hf, mul_assoc]
    rw [LinearMap.map_sub₂, FF, LinearMap.map_sum₂, Fintype.sum_eq_single i]
    --> ⊢ (wp (Mu i hf Ψ)) (R1 i u v Ψ - R1 i v u Ψ) - (wp (a • Ψ)) (R1 i u v Ψ - R1 i v u Ψ) = …
    · rw [map_sub]; simp only [map_sub, ad, e, map_smul, LinearMap.smul_apply]; rw [← R_adj i u v, wp_comm (R1 ..)]; /-> ⊢ … - (a • (wp Ψ) (R1 i u v Ψ) - a • (wp Ψ) (R1 i u v Ψ)) = (wp Ψ) (R1 i (fm u) v Ψ) - (wp Ψ) (R1 i (fm v) u Ψ) -/ simp
    --> ⊢ ∀ (x : Fin 18), x ≠ i → (wp (Mu x hf Ψ)) (R1 i u v Ψ - R1 i v u Ψ) = 0
    · intro j hj
      --> j : Fin 18;  hj : j ≠ i  ⊢ (wp (Mu j hf Ψ)) (R1 i u v Ψ - R1 i v u Ψ) = 0
      rw [map_sub, ← R_adj i u v, ad, wp_comm, sub_eq_zero]; congr 2; ext
      --> x✝ : Cf  ⊢ ↑(Mu j hf (R1 i u v Ψ)) x✝ = ↑(R1 i u v (Mu j hf Ψ)) x✝
      simp only [Mu_f, R1_f, update_of_ne hj, ← integral_const_mul]; congr 1; ext; /-> x✝ : Space  ⊢ f (x✝¹ j) * (↑u.v (x✝¹ i) * (↑v.v x✝ * ↑Ψ (update x✝¹ i x✝))) = ↑u.v (x✝¹ i) * (↑v.v x✝ * (f (x✝¹ j) * ↑Ψ (update x✝¹ i x✝))) -/ ring
  generalize FF Ψ hf - a • Ψ = F at *
  --> F : W
  --> FK : ∀ (u v : Vc), (wp F) (dG Ψ 1 u v - dG Ψ 1 v u) = (wp Ψ) (dG Ψ 1 (fm u) v) - (wp Ψ) (dG Ψ 1 (fm v) u)
  --> ⊢ (long)
  have g := gram psd fun i => if i < n then X 1 i else K 1 (i - n)
  --> g : 0 ≤ ∑ i ∈ range (n + n), ∑ j ∈ range (n + n), bmat n p q C i j * (wp (if i < n then X 1 i else K 1 (i - n))) (if j < n then X 1 j else K 1 (j - n))
  --> ⊢ (long)
  have sq := wp_nn (F + ∑ m ∈ range n, K 1 m)
  --> sq : 0 ≤ (wp (F + ∑ m ∈ range n, K 1 m)) (F + ∑ m ∈ range n, K 1 m)  ⊢ (long)
  rw [LinearMap.map_add₂, map_add, map_add, wp_comm (∑ m ∈ range n, K 1 m) F, LinearMap.map_sum₂] at sq
  --> sq : 0 ≤ (wp F) F + (wp F) (∑ m ∈ range n, K 1 m) + ((wp F) (∑ m ∈ range n, K 1 m) + ∑ i ∈ range n, (wp (K 1 i)) (∑ m ∈ range n, K 1 m))
  --> ⊢ (long)
  simp only [map_sum] at sq
  --> sq : 0 ≤ (wp F) F + ∑ x ∈ range n, (wp F) (K 1 x) + (∑ x ∈ range n, (wp F) (K 1 x) + ∑ x ∈ range n, ∑ x_1 ∈ range n, (wp (K 1 x)) (K 1 x_1))
  --> ⊢ (long)
  simp only [sum_range_add, ← sum_add_distrib, add_assoc] at g sq
  --> sq : 0 ≤ (wp F) F + ∑ x ∈ range n, ((wp F) (K 1 x) + ((wp F) (K 1 x) + ∑ x_1 ∈ range n, (wp (K 1 x)) (K 1 x_1)))
  --> ⊢ (long)
  refine le_trans ?_ (neg_le_iff_add_nonneg.2 ((add_nonneg sq g).trans_eq (add_assoc ..)))
  rw [zero_mul, add_zero, ← sum_add_distrib, ← sum_neg_distrib]
  refine sle fun m hm => ?_
  --> m : ℕ;  hm : m < n  ⊢ (long)
  rw [le_neg, add_comm, sc (g := fun l => (if m = l then p m ^ 2 * wp (X 1 m) (X 1 m) + q m ^ 2 * wp (K 1 m) (K 1 m) + 2 * C m m * wp Ψ (dG Ψ 1 (β m) (β m)) else 0)
    - 2 * C m l * ip (β m).v (β l).v * wp Ψ (dG Ψ 1 (Φ m) (Φ l)) - wp (K 1 m) (K 1 l)) fun l hl => by
      --> l : ℕ;  hl : l < n  ⊢ (long)
      simp [bmat, hm, hl, XK (mul_one 1) hm hl]; split_ifs <;> subst_vars <;> ring]
  simp only [sum_sub_distrib, sum_ite_eq, mem_range, hm, if_true]
  have T := wp_nn (p m • X (sp true - sp false) m + q m • K (sp true - sp false) m)
  --> T : 0 ≤ (wp (p m • X (sp true - sp false) m + q m • K (sp true - sp false) m)) (p m • X (sp true - sp false) m + q m • K (sp true - sp false) m)
  --> ⊢ (long)
  simp only [map_add, map_smul, LinearMap.add_apply, LinearMap.smul_apply, smul_eq_mul, wp_comm (K _ _) (X _ _)] at T
  --> T : 0 ≤ p m * (p m * (wp (X (sp true - sp false) m)) (X (sp true - sp false) m) + q m * (wp (X (sp true - sp false) m)) (K (sp true - sp false) m)) + q m * (p m * (wp (X (sp true - sp false) m)) (K (sp true - sp false) m) + q m * (wp (K (sp true - sp false) m)) (K (sp true - sp false) m))
  --> ⊢ (long)
  rw [XK (by ext i; by_cases a : i.val < 9 <;> simp only [sp, Pi.mul_apply, Pi.sub_apply, a] <;> simp) hm hm, if_pos rfl] at T
  --> T : 0 ≤ p m * (… + q m * (1 * (wp Ψ) (dG Ψ 1 (β m) (β m)) - (ip (β m).v) (β m).v * (wp Ψ) (dG Ψ 1 (Φ m) (Φ m)))) + q m * (p m * (1 * (wp Ψ) (dG Ψ 1 (β m) (β m)) - (ip (β m).v) (β m).v * (wp Ψ) (dG Ψ 1 (Φ m) (Φ m))) + …)
  --> ⊢ (long)
  have U : ∀ Y, Y = X ∨ Y = K → wp (Y 1 m) (Y 1 m) + wp (Y (sp true - sp false) m) (Y (sp true - sp false) m) ≤ 2 * (wp Ψ (dG Ψ 1 (β m) (β m)) + ip (β m).v (β m).v * wp Ψ (dG Ψ 1 (Φ m) (Φ m))) := by
    have s (s t u v) : dG Ψ (s - t) u v = dG Ψ s u v - dG Ψ t u v := by simp [dG, sub_smul]
    have a (p) := dG_xy as p (Φ m) (β m)
    --> a : ∀ (p : Bool), (wp (dG Ψ (sp p) (Φ m) (β m))) (dG Ψ (sp p) (β m) (Φ m)) = (ip (Φ m).v) (β m).v * (wp Ψ) (dG Ψ (sp p) (β m) (Φ m))
    have b (p) := add_le_add (dG_xx as p (Φ m) (β m)) (dG_xx as p (β m) (Φ m))
    --> b : ∀ (p : Bool), (wp (dG Ψ (sp p) (Φ m) (β m))) (dG Ψ (sp p) (Φ m) (β m)) + (wp (dG Ψ (sp p) (β m) (Φ m))) (dG Ψ (sp p) (β m) (Φ m)) ≤ (ip (Φ m).v) (Φ m).v * (wp Ψ) (dG Ψ (sp p) (β m) (β m)) + (ip (β m).v) (β m).v * (wp Ψ) (dG Ψ (sp p) (Φ m) (Φ m))
    simp only [o m hm m hm, if_true, zero_mul] at a b
    --> a : ∀ (p : Bool), (wp (dG Ψ (sp p) (Φ m) (β m))) (dG Ψ (sp p) (β m) (Φ m)) = 0
    --> b : ∀ (p : Bool), … ≤ 1 * (wp Ψ) (dG Ψ (sp p) (β m) (β m)) + …
    rintro Y (h | h) <;> simp only [h, hX, hK, dG_one, s, map_add, map_sub, LinearMap.add_apply, LinearMap.sub_apply, a, (wp_comm ..).trans (a _)] <;> linear_combination 2 * b true + 2 * b false
  have fk := FK (Φ m) (β m); rw [← hK] at fk
  --> fk : (wp F) (K 1 m) = (wp Ψ) (dG Ψ 1 (fm (Φ m)) (β m)) - (wp Ψ) (dG Ψ 1 (fm (β m)) (Φ m))  ⊢ (long)
  linear_combination T + p m ^ 2 * U X (.inl rfl) + q m ^ 2 * U K (.inr rfl) + 2 * fk

lemma hardy1 {u : V} (c : ContDiff ℝ 1 u.f) (k : HasCompactSupport u.f) (hu : u ∈ Ni) (R : Space) {δ : ℝ} (d0 : 0 < δ) :
    ∫ x, (‖x - R‖ ^ 2 + δ)⁻¹ * u x * u x ≤ 4 * KK u u := by
  have p (x : Space) : ‖x - R‖ ^ 2 + δ ≠ 0 := by positivity
  let g (d : Fin 3) (x : Space) := (‖x - R‖ ^ 2 + δ)⁻¹ * (x d - R d) * u x * u x
  have c0 : ContDiff ℝ 1 fun x : Space => (‖x - R‖ ^ 2 + δ)⁻¹ := (((contDiff_id.sub contDiff_const).norm_sq ℝ).add contDiff_const).inv p
  have gc (d) : ContDiff ℝ 1 (g d) := ((c0.mul ((EuclideanSpace.proj d : Space →L[ℝ] ℝ).contDiff.sub contDiff_const)).mul c).mul c
  have gk (d) : HasCompactSupport (g d) := k.mul_left
  have gi (d) : Integrable (pd d (g d)) := (cs_bi (((gc d).continuous_fderiv one_ne_zero).clm_apply continuous_const) ((gk d).fderiv_apply ℝ _)).1
  have g0 (d) : ∫ x, pd d (g d) x = 0 := by
    simpa [pd] using integral_mul_fderiv_eq_neg_fderiv_mul_of_integrable (μ := volume) (f := fun _ => (1:ℝ)) (g := g d) (v := ee d) (by simp) ((gi d).const_mul 1)
      ((cs_bi (gc d).continuous (gk d)).1.const_mul 1) (by simp) fun x _ => (gc d).differentiable one_ne_zero x
  have gd (d x) : pd d (g d) x = (‖x - R‖ ^ 2 + δ)⁻¹ * (u x ^ 2 + 2 * (x d - R d) * u x * D d u x) - 2 * ((‖x - R‖ ^ 2 + δ)⁻¹ * (x d - R d) * u x) ^ 2 := by
    have du := (c.differentiable one_ne_zero x).hasFDerivAt
    --> du : HasFDerivAt (↑u) (fderiv ℝ (↑u) x) x
    refine (congrArg (· (ee d)) (((((hasDerivAt_inv (p x)).comp_hasFDerivAt x (((hasFDerivAt_id x).sub_const R).norm_sq.add_const δ)).mul ((EuclideanSpace.proj d : Space →L[ℝ] ℝ).hasFDerivAt.sub_const (R d))).mul du).mul du).fderiv).trans ?_
    simp [D_f hu, pd, ee, EuclideanSpace.inner_single_right]; generalize ‖x - R‖ ^ 2 + δ = t; /-> t : ℝ  ⊢ (long) -/ ring
  have j (d) := (((D d u).bi.mul (D d u).bi).smul 4).1
  --> j : ∀ (d : Fin 3), Integrable (fun x => 4 * (↑((D d) u) x * ↑((D d) u) x)) volume
  have i (d) (_ : d ∈ univ) := (j d).add ((gi d).const_mul 2)
  --> i : ∀ d ∈ univ, Integrable ((fun x => 4 * (↑((D d) u) x * ↑((D d) u) x)) + fun x => 2 * pd d (g d) x) volume
  refine (integral_mono (cs_bi ((c0.mul c).mul c).continuous k.mul_left).1 (integrable_finsetSum _ i) fun x => ?_).trans_eq ?_
  --> x : Space
  --> ⊢ (‖x - R‖ ^ 2 + δ)⁻¹ * ↑u x * ↑u x ≤ ∑ i, ((fun x => 4 * (↑((D i) u) x * ↑((D i) u) x)) + fun x => 2 * pd i (g i) x) x
  · simp only [Fin.sum_univ_three, Pi.add_apply, gd]
    have e := inv_mul_cancel₀ (p x)
    --> e : (‖x - R‖ ^ 2 + δ)⁻¹ * (‖x - R‖ ^ 2 + δ) = 1  ⊢ (long)
    generalize (‖x - R‖ ^ 2 + δ)⁻¹ = t at e ⊢
    --> t : ℝ;  e : t * (‖x - R‖ ^ 2 + δ) = 1  ⊢ (long)
    simp only [nsq, PiLp.sub_apply] at e
    --> e : t * ((x.ofLp 0 - R.ofLp 0) ^ 2 + (x.ofLp 1 - R.ofLp 1) ^ 2 + (x.ofLp 2 - R.ofLp 2) ^ 2 + δ) = 1
    --> ⊢ (long)
    have s (d) := sq_nonneg (2 * D d u x + t * (x d - R d) * u x)
    --> s : ∀ (d : Fin 3), 0 ≤ (2 * ↑((D d) u) x + t * (x.ofLp d - R.ofLp d) * ↑u x) ^ 2  ⊢ (long)
    linear_combination s 0 + s 1 + s 2 + 5 * t * u x ^ 2 * e + 5 * (t * u x) ^ 2 * d0.le
  --> ⊢ ∫ (x : Space), ∑ i, ((fun x => 4 * (↑((D i) u) x * ↑((D i) u) x)) + fun x => 2 * pd i (g i) x) x = 4 * (KK u) u
  · rw [integral_finsetSum _ i]; /-> ⊢ ∑ i, ∫ (a : Space), … a = 4 * (KK u) u -/ simp only [Pi.add_apply, integral_add (j _) ((gi _).const_mul 2), g0, integral_const_mul, KK_def, ip_def, mul_sum, mul_zero, add_zero]
lemma ae_ne (i : Fin 18) (R : Space) : ∀ᵐ x : Cf, x i ≠ R := Measure.ae_eval_ne (fun _ : Fin 18 => (volume : Measure Space)) i R
lemma ae_ne2 : ∀ᵐ x : Cf, ∀ i j, i ≠ j → x i ≠ x j := by
  simp only [ae_all_iff]; intro i j h
  --> i j : Fin 18;  h : i ≠ j  ⊢ ∀ᵐ (a : Cf), a i ≠ a j
  have := Measure.addHaar_submodule (volume : Measure Cf) (LinearMap.eqLocus (LinearMap.proj i) (LinearMap.proj j : Cf →ₗ[ℝ] Space)) fun e => by
    --> e : (LinearMap.proj i).eqLocus (LinearMap.proj j) = ⊤  ⊢ False
    have := Submodule.eq_top_iff'.1 e (Pi.single i (ee 0)); /-> this : Pi.single i (ee 0) ∈ (LinearMap.proj i).eqLocus (LinearMap.proj j) -/ simp [h.symm, ee] at this
  --> this : volume ↑((LinearMap.proj i).eqLocus (LinearMap.proj j)) = 0
  exact measure_eq_zero_iff_ae_notMem.1 this
structure Sm (Ψ : W) : Prop where
  c : ContDiff ℝ 1 Ψ.f
  k : HasCompactSupport Ψ.f
lemma Sm.sl (s : Sm Ψ) (i z) : ContDiff ℝ 1 (sl Ψ i z).f ∧ HasCompactSupport (sl Ψ i z).f ∧ sl Ψ i z ∈ Ni := by
  have a := s.c.comp (contDiff_update 1 (ins i 0 z) i)
  --> a : ContDiff ℝ 1 (↑Ψ ∘ update (ins i 0 z) i)
  have b := s.k.comp_isClosedEmbedding (isClosedEmbedding_update (ins i 0 z) i)
  --> b : HasCompactSupport (↑Ψ ∘ update (ins i 0 z) i)
  simp only [comp_def, ins_up] at a b
  --> a : ContDiff ℝ 1 fun x => ↑Ψ (ins i x z);  b : HasCompactSupport fun x => ↑Ψ (ins i x z)
  rw [sl_f]; /-> ⊢ (ContDiff ℝ 1 fun y => ↑Ψ (ins i y z)) ∧ (HasCompactSupport fun y => ↑Ψ (ins i y z)) ∧ HP.sl Ψ i z ∈ Ni -/ exact ⟨a, b, cs_Ni a b⟩
lemma Sm.kin (s : Sm Ψ) : Integrable (kinetic Ψ.f) ∧ HasE Ψ (fun u => KK u u / 2) (∫ x, kinetic Ψ.f x) := by
  have I (v : Cf) : Integrable fun x => fderiv ℝ Ψ.f x v ^ 2 / 2 :=
    by
    have a : Continuous fun x => fderiv ℝ Ψ.f x v := (s.c.continuous_fderiv one_ne_zero).clm_apply continuous_const
    have b {f : Cf → ℝ} (a : Continuous f) (b : HasCompactSupport f) : Integrable fun x => f x ^ 2 / 2 := by
      simp only [sq]; /-> ⊢ Integrable (fun x => f x * f x / 2) volume -/ exact ((a.mul a).integrable_of_hasCompactSupport b.mul_left).div_const 2
    exact b a (s.k.fderiv_apply ℝ v)
  have J (i : Fin 18) := integrable_finsetSum univ fun d _ => I (Pi.single i (ee d))
  --> J : ∀ (i : Fin 18), Integrable (fun a => ∑ i_1, (fderiv ℝ (↑Ψ) a) (Pi.single i (ee i_1)) ^ 2 / 2) volume
  have e (i z) : KK (HP.sl Ψ i z) (HP.sl Ψ i z) / 2 = ∫ y, ∑ d, fderiv ℝ Ψ.f (ins i y z) (Pi.single i (ee d)) ^ 2 / 2 := by
    simp only [KK_def, ip_def]
    --> ⊢ (∑ d, ∫ (x : Space), ↑((D d) (HP.sl Ψ i z)) x * ↑((D d) (HP.sl Ψ i z)) x) / 2 = …
    rw [← integral_finsetSum _ fun _ _ => ((V.bi _).mul (V.bi _)).1, ← integral_div]; congr 1; ext y
    --> y : Space  ⊢ (∑ i_1, ↑((D i_1) (HP.sl Ψ i z)) y * ↑((D i_1) (HP.sl Ψ i z)) y) / 2 = …
    have := ((s.c.differentiable one_ne_zero _).hasFDerivAt.comp y (hasFDerivAt_update (𝕜 := ℝ) (i := i) (ins i 0 z) y)).fderiv
    --> this : fderiv ℝ (↑Ψ ∘ update (ins i 0 z) i) y = fderiv ℝ (↑Ψ) (update (ins i 0 z) i y) ∘SL ContinuousLinearMap.pi (Pi.single i (ContinuousLinearMap.id ℝ Space))
    simp only [comp_def, ins_up] at this
    --> this : fderiv ℝ (fun x => ↑Ψ (ins i x z)) y = fderiv ℝ (↑Ψ) (ins i y z) ∘SL …
    simp only [D_f (s.sl i z).2.2, pd, sl_f, this, ← sq, sum_div, ContinuousLinearMap.comp_apply]
    --> ⊢ ∑ i_1, (fderiv ℝ (↑Ψ) (ins i y z)) ((ContinuousLinearMap.pi (Pi.single i (ContinuousLinearMap.id ℝ Space))) (ee i_1)) ^ 2 / 2 = …
    refine sum_congr rfl fun d _ => ?_
    --> d : Fin 3;  x✝ : d ∈ univ  ⊢ (fderiv ℝ (↑Ψ) (ins i y z)) (… (ee d)) ^ 2 / 2 = …
    congr 3; funext j; /-> j : Fin 18  ⊢ (ContinuousLinearMap.pi (Pi.single i (ContinuousLinearMap.id ℝ Space))) (ee d) j = Pi.single i (ee d) j -/ by_cases h : j = i <;> simp [h]
  refine ⟨integrable_finsetSum _ fun i _ => J i, ?_⟩
  --> ⊢ HasE Ψ (fun u => (KK u) u / 2) (∫ (x : Fin 18 → Space), kinetic (↑Ψ) x)
  simp only [HasE, e]
  --> ⊢ (∀ (i : Fin 18), Integrable (fun z => ∫ (y : Space), ∑ d, (fderiv ℝ (↑Ψ) (ins i y z)) (Pi.single i (ee d)) ^ 2 / 2) volume) ∧ ∫ (x : Fin 18 → Space), kinetic (↑Ψ) x = ∑ x, ∫ (z : Fin 17 → Space) (y : Space), ∑ d, (fderiv ℝ (↑Ψ) (ins x y z)) (Pi.single x (ee d)) ^ 2 / 2
  exact ⟨fun i => (fub (J i) i).1, (integral_finsetSum _ fun i _ => J i).trans (sum_congr rfl fun i _ => (fub (J i) i).2)⟩
lemma HasE.mono {h k a b} (p : HasE Ψ h a) (q : HasE Ψ k b) (l : ∀ i z, h (sl Ψ i z) ≤ k (sl Ψ i z)) : a ≤ b := by
  rw [p.2, q.2]; /-> ⊢ ∑ i, ∫ (z : Fin 17 → Space), h (sl Ψ i z) ≤ ∑ i, ∫ (z : Fin 17 → Space), k (sl Ψ i z) -/ exact sum_le_sum fun i _ => integral_mono (p.1 i) (q.1 i) (l i)
lemma Lo.hardy (s : Sm Ψ) (R : Space) : Lo Ψ (fun x => -∑ i, (‖x i - R‖ ^ 2)⁻¹) (fun u => -8 * (KK u u / 2)) 0 := by
  let F (δ : ℝ) (x : Cf) := (∑ i, (‖x i - R‖ ^ 2 + δ)⁻¹) * Ψ x ^ 2
  have m (δ) : Measurable (F δ) := by have := Ψ.c.measurable; /-> this : Measurable ↑Ψ -/ fun_prop
  have F0 {δ} (h : 0 ≤ δ) : 0 ≤ᵐ[volume] F δ := .of_forall fun x => by dsimp [F]; /-> δ : ℝ;  h : 0 ≤ δ;  x : Cf  ⊢ 0 ≤ (∑ i, (‖x i - R‖ ^ 2 + δ)⁻¹) * ↑Ψ x ^ 2 -/ positivity
  have b {δ} (h : 0 < δ) : ∫⁻ x, .ofReal (F δ x) ≤ .ofReal (8 * ∫ x, kinetic Ψ.f x) := by
    have cb : CB fun x => (‖x - R‖ ^ 2 + δ)⁻¹ := ⟨Continuous.inv₀ (by fun_prop) fun _ => by positivity, δ⁻¹, fun x => by
      --> x : Space  ⊢ |(fun x => (‖x - R‖ ^ 2 + δ)⁻¹) x| ≤ δ⁻¹
      rw [abs_of_pos (by positivity)]; /-> ⊢ (fun x => (‖x - R‖ ^ 2 + δ)⁻¹) x ≤ δ⁻¹ -/ exact inv_anti₀ h (by simp)⟩
    have e (x) : F δ x = FF Ψ cb x * Ψ x := by rw [FF_f, mul_assoc, ← sq]
    rw [← ofReal_integral_eq_lintegral_ofReal (by rw [funext e]; exact ((W.bi _).mul Ψ.bi).1) (F0 h.le)]
    --> ⊢ ENNReal.ofReal (∫ (x : Cf), F δ x) ≤ ENNReal.ofReal (8 * ∫ (x : Fin 18 → Space), kinetic (↑Ψ) x)
    simp only [e]
    --> ⊢ ENNReal.ofReal (∫ (x : Cf), ↑(FF Ψ cb) x * ↑Ψ x) ≤ ENNReal.ofReal (8 * ∫ (x : Fin 18 → Space), kinetic (↑Ψ) x)
    refine ENNReal.ofReal_le_ofReal ((hasE_F Ψ cb).mono (s.kin.2.smul 8) fun i z => ?_)
    --> i : Fin 18;  z : Fin 17 → Space
    --> ⊢ (ip ((ml fun x => (‖x - R‖ ^ 2 + δ)⁻¹) (sl Ψ i z))) (sl Ψ i z) ≤ 8 * ((KK (sl Ψ i z)) (sl Ψ i z) / 2)
    obtain ⟨a, b, c⟩ := s.sl i z
    --> a : ContDiff ℝ 1 ↑(sl Ψ i z);  b : HasCompactSupport ↑(sl Ψ i z);  c : sl Ψ i z ∈ Ni
    simp only [ip_def, ml_f cb]; /-> ⊢ ∫ (x : Space), (‖x - R‖ ^ 2 + δ)⁻¹ * ↑(sl Ψ i z) x * ↑(sl Ψ i z) x ≤ 8 * ((KK (sl Ψ i z)) (sl Ψ i z) / 2) -/ linarith [hardy1 a b c R h]
  have L : ∫⁻ x, .ofReal (F 0 x) ≤ .ofReal (8 * ∫ x, kinetic Ψ.f x) := by
    refine le_of_tendsto' (lintegral_tendsto_of_tendsto_of_monotone (f := fun n x => .ofReal (F (1 / (n + 1)) x)) (fun _ => (m _).ennreal_ofReal.aemeasurable)
      (.of_forall fun x a b h => by dsimp only [F]; gcongr) ?_) fun n => b (by positivity)
    --> ⊢ ∀ᵐ (x : Cf), Filter.Tendsto (fun n => ENNReal.ofReal (F (1 / (↑n + 1)) x)) Filter.atTop (nhds (ENNReal.ofReal (F 0 x)))
    filter_upwards [ae_all_iff.2 (ae_ne · R)] with x hx
    --> x : Cf;  hx : ∀ (i : Fin 18), x i ≠ R
    exact ENNReal.tendsto_ofReal ((tendsto_finsetSum _ fun i _ => (tendsto_one_div_add_atTop_nhds_zero_nat.const_add _).inv₀ (by simpa [sub_eq_zero] using hx i)).mul_const _)
  have I : Integrable (F 0) := ⟨(m 0).aestronglyMeasurable, (hasFiniteIntegral_iff_ofReal (F0 le_rfl)).2 (L.trans_lt ENNReal.ofReal_lt_top)⟩
  rw [← ofReal_integral_eq_lintegral_ofReal I (F0 le_rfl), ENNReal.ofReal_le_ofReal_iff (by unfold kinetic; positivity)] at L
  --> L : ∫ (x : Cf), F 0 x ≤ 8 * ∫ (x : Fin 18 → Space), kinetic (↑Ψ) x
  simp only [F, add_zero] at I L
  --> I : Integrable (fun x => (∑ x_1, (‖x x_1 - R‖ ^ 2)⁻¹) * ↑Ψ x ^ 2) volume
  --> L : ∫ (x : Cf), (∑ x_1, (‖x x_1 - R‖ ^ 2)⁻¹) * ↑Ψ x ^ 2 ≤ 8 * ∫ (x : Fin 18 → Space), kinetic (↑Ψ) x
  refine ⟨by simp only [neg_mul]; exact I.neg, _, s.kin.2.smul _, ?_⟩
  --> ⊢ (-8 * ∫ (x : Fin 18 → Space), kinetic (↑Ψ) x) + 0 * (wp Ψ) Ψ ≤ ∫ (x : Cf), (fun x => -∑ i, (‖x i - R‖ ^ 2)⁻¹) x * ↑Ψ x ^ 2
  simp only [neg_mul, integral_neg]; /-> ⊢ -(8 * …) + 0 * (wp Ψ) Ψ ≤ -∫ (a : Cf), (∑ i, (‖a i - R‖ ^ 2)⁻¹) * ↑Ψ a ^ 2 -/ linarith
lemma many {nuc : List (ℝ × Space)} {E} (R : ℕ → Space) (H : ∀ Ψ, Sm Ψ → AS Ψ → ∃ P h c, Lo Ψ P h c ∧ (∀ u ∈ Ni, 0 ≤ KK u u / 2 + h u) ∧
    ∀ x : Cf, (∀ i j, i ≠ j → x i ≠ x j) → (∀ i n, x i ≠ R n) → P x + (E - c) ≤ potential nuc x) (E0 : E ≤ 0) : EnergyAtLeast 18 9 nuc E := by
  intro ψ c k as
  --> ψ : (Fin 18 → Space) → ℝ;  c : ContDiff ℝ (↑⊤) ψ;  k : HasCompactSupport ψ
  --> as : ∀ (i j : Fin 18), i ≠ j → (↑i < 9 ↔ ↑j < 9) → ∀ (x : Fin 18 → Space), ψ (x ∘ ⇑(Equiv.swap i j)) = -ψ x
  --> ⊢ E * ∫ (x : Fin 18 → Space), ψ x ^ 2 ≤ ∫ (x : Fin 18 → Space), kinetic ψ x + potential nuc x * ψ x ^ 2
  by_cases I : Integrable fun x => kinetic ψ x + potential nuc x * ψ x ^ 2
  swap
  --> I : ¬Integrable (fun x => kinetic ψ x + potential nuc x * ψ x ^ 2) volume
  · rw [integral_undef I]; /-> ⊢ E * ∫ (x : Fin 18 → Space), ψ x ^ 2 ≤ 0 -/ exact mul_nonpos_of_nonpos_of_nonneg E0 (by positivity)
  --> I : Integrable (fun x => kinetic ψ x + potential nuc x * ψ x ^ 2) volume
  obtain ⟨Ψ, rfl⟩ : ∃ Ψ : W, Ψ.f = ψ := by
    obtain ⟨C, hC⟩ := c.continuous.bounded_above_of_compact_support k
    --> C : ℝ;  hC : ∀ (x : Fin 18 → Space), ‖ψ x‖ ≤ C
    obtain ⟨r, hr⟩ := k.isCompact.isBounded.subset_closedBall 0
    --> r : ℝ;  hr : tsupport ψ ⊆ Metric.closedBall 0 r
    have C0 := (norm_nonneg _).trans (hC 0)
    --> C0 : 0 ≤ C
    have w0 (y : Space) : 0 ≤ (Metric.closedBall 0 r).indicator (fun _ => (1:ℝ)) y := Set.indicator_nonneg (by simp) _
    --> w0 : ∀ (y : Space), 0 ≤ (Metric.closedBall 0 r).indicator (fun x => 1) y
    refine ⟨(⟨ψ, c.continuous, _, C, ⟨(integrable_indicator_iff measurableSet_closedBall).2 (continuousOn_const.integrableOn_compact (isCompact_closedBall _ _)), 1, fun x => ?_⟩, w0, C0, fun x => ?_⟩ : Ws), rfl⟩
    --> x : Space  ⊢ |(Metric.closedBall 0 r).indicator (fun x => 1) x| ≤ 1
    · unfold Set.indicator; /-> ⊢ |if x ∈ Metric.closedBall 0 r then (fun x => 1) x else 0| ≤ 1 -/ split_ifs <;> simp
    --> x : Cf  ⊢ |ψ x| ≤ C * ∏ i, (Metric.closedBall 0 r).indicator (fun x => 1) (x i)
    by_cases h : ψ x = 0
    --> h : ψ x = 0
    · rw [h, abs_zero]; /-> ⊢ 0 ≤ C * ∏ i, (Metric.closedBall 0 r).indicator (fun x => 1) (x i) -/ exact mul_nonneg C0 (prod_nonneg fun _ _ => w0 _)
    --> h : ¬ψ x = 0
    rw [prod_eq_one fun i _ => Set.indicator_of_mem (mem_closedBall_zero_iff.2 ((norm_le_pi_norm x i).trans (mem_closedBall_zero_iff.1 (hr (subset_tsupport _ h))))) _, mul_one]
    --> ⊢ |ψ x| ≤ C
    exact hC x
  --> ⊢ E * ∫ (x : Fin 18 → Space), ↑Ψ x ^ 2 ≤ ∫ (x : Fin 18 → Space), kinetic (↑Ψ) x + potential nuc x * ↑Ψ x ^ 2
  have s : Sm Ψ := ⟨c.of_le (by simp), k⟩
  obtain ⟨P, h, c, l, p, q⟩ := H Ψ s as
  --> P : Cf → ℝ;  h : V → ℝ;  c : ℝ;  l : Lo Ψ P h c;  p : ∀ u ∈ Ni, 0 ≤ (KK u) u / 2 + h u
  --> q : ∀ (x : Cf), (∀ (i j : Fin 18), i ≠ j → x i ≠ x j) → (∀ (i : Fin 18) (n : ℕ), x i ≠ R n) → P x + (E - c) ≤ potential nuc x
  obtain ⟨i, e, he, l⟩ := l.add (.const Ψ (E - c))
  --> i : Integrable (fun x => (fun x => P x + (E - c)) x * ↑Ψ x ^ 2) volume;  e : ℝ
  --> he : HasE Ψ (fun u => h u + 0) e
  --> l : e + (c + (E - c)) * (wp Ψ) Ψ ≤ ∫ (x : Cf), (fun x => P x + (E - c)) x * ↑Ψ x ^ 2
  have a := HasE.zero.mono (s.kin.2.add he) fun i z => by simpa using p _ (s.sl i z).2.2
  --> a : 0 ≤ (∫ (x : Fin 18 → Space), kinetic (↑Ψ) x) + e
  refine le_trans ?_ (integral_mono_ae (s.kin.1.add i) I ?_)
  --> ⊢ … ≤ ∫ (x : Fin 18 → Space), (kinetic ↑Ψ + fun x => (fun x => P x + (E - c)) x * ↑Ψ x ^ 2) x
  · rw [integral_add' s.kin.1 i]; simp only [wp_def, ← sq] at l; /-> l : e + (c + (E - c)) * ∫ (x : Cf), ↑Ψ x ^ 2 ≤ ∫ (x : Cf), (P x + (E - c)) * ↑Ψ x ^ 2  ⊢ … ≤ (∫ (a : Fin 18 → Space), kinetic (↑Ψ) a) + ∫ (a : Fin 18 → Space), (fun x => P x + (E - c)) a * ↑Ψ a ^ 2 -/ linarith
  --> ⊢ (kinetic ↑Ψ + fun x => (fun x => P x + (E - c)) x * ↑Ψ x ^ 2) ≤ᵐ[volume] fun x => …
  filter_upwards [ae_ne2, ae_all_iff.2 fun i => ae_all_iff.2 fun n => ae_ne i (R n)] with x a b
  --> x : Fin 18 → Space;  a : ∀ (i j : Fin 18), i ≠ j → x i ≠ x j
  --> b : ∀ (i : Fin 18) (i_1 : ℕ), x i ≠ R i_1
  --> ⊢ (kinetic ↑Ψ + fun x => (P x + (E - c)) * ↑Ψ x ^ 2) x ≤ kinetic (↑Ψ) x + potential nuc x * ↑Ψ x ^ 2
  exact add_le_add le_rfl (mul_le_mul_of_nonneg_right (q x a b) (sq_nonneg _))
end HP
end
end

section
open MeasureTheory Finset Real
noncomputable section
namespace HP
open Numerics
def BF (n m : ℕ) (A : ℕ → ℕ → ℝ) (x y : ℕ → ℝ) := ∑ i ∈ range n, x i * ∑ j ∈ range m, A i j * y j
def mv (n : ℕ) (A : ℕ → ℕ → ℝ) (x : ℕ → ℝ) (i : ℕ) := ∑ j ∈ range n, A i j * x j
lemma BF_psd {n A} (h : psd n A) (x) : 0 ≤ BF n n A x x := by simpa only [BF, mul_sum, mul_assoc] using h x
lemma BF_c {n m A A' x y x' y'} (h : ∀ i < n, ∀ j < m, A i j = A' i j) (a : ∀ i < n, x i = x' i) (b : ∀ i < m, y i = y' i) : BF n m A x y = BF n m A' x' y' :=
  sc fun i hi => congrArg₂ _ (a i hi) (sc fun j hj => by rw [h i hi j hj, b j hj])
lemma BF_lc (Q : V →ₗ[ℝ] V →ₗ[ℝ] ℝ) {n m A u v} (h : ∀ i < n, ∀ j < m, Q (u i) (v j) = A i j) (x y) : Q (lc n x u) (lc m y v) = BF n m A x y := by
  rw [lc_l]; simp only [lc_r]; /-> ⊢ ∑ x_1 ∈ range n, x x_1 * ∑ i ∈ range m, (Q (u x_1)) (v i) * y i = BF n m A x y -/ exact BF_c h (fun _ _ => rfl) fun _ _ => rfl
lemma BF_add (n m) (A C : ℕ → ℕ → ℝ) (x y) : BF n m (fun i j => A i j + C i j) x y = BF n m A x y + BF n m C x y := by simp [BF, add_mul, mul_add, sum_add_distrib]
lemma BF_sub (n m) (A C : ℕ → ℕ → ℝ) (x y) : BF n m (fun i j => A i j - C i j) x y = BF n m A x y - BF n m C x y := by simp [BF, sub_mul, mul_sub]
lemma BF_mul (n m c) (A : ℕ → ℕ → ℝ) (x y) : BF n m (fun i j => c * A i j) x y = c * BF n m A x y := by
  simp only [BF, mul_sum]; /-> ⊢ ∑ x_1 ∈ range n, ∑ i ∈ range m, x x_1 * (c * A x_1 i * y i) = ∑ x_1 ∈ range n, ∑ i ∈ range m, c * (x x_1 * (A x_1 i * y i)) -/ exact sc fun _ _ => sc fun _ _ => by ring
lemma BF_sum (n m k) (A : ℕ → ℕ → ℕ → ℝ) (x y) : BF n m (fun i j => ∑ a ∈ range k, A a i j) x y = ∑ a ∈ range k, BF n m (A a) x y := by
  induction k; simp [BF]; /-> a✝ : BF n m (fun i j => ∑ a ∈ range n✝, A a i j) x y = ∑ a ∈ range n✝, BF n m (A a) x y  ⊢ BF n m (fun i j => ∑ a ∈ range (n✝ + 1), A a i j) x y = ∑ a ∈ range (n✝ + 1), BF n m (A a) x y -/ simp only [sum_range_succ, BF_add, *]
lemma BF_one (n m) (a b x y : ℕ → ℝ) : BF n m (fun i j => a i * b j) x y = (∑ i ∈ range n, a i * x i) * ∑ i ∈ range m, b i * y i := by
  rw [sum_mul]; simp only [BF, mul_sum]; /-> ⊢ ∑ x_1 ∈ range n, ∑ i ∈ range m, x x_1 * (a x_1 * b i * y i) = ∑ x_1 ∈ range n, ∑ i ∈ range m, a x_1 * x x_1 * (b i * y i) -/ exact sc fun _ _ => sc fun _ _ => by ring
lemma BF_out (n k) (A C : ℕ → ℕ → ℝ) (x) : BF n n (fun i j => ∑ a ∈ range k, A a i * C a j) x x = ∑ a ∈ range k, mv n A x a * mv n C x a := by
  simp only [BF_sum, BF_one, mv]
lemma mvmv (n m) (a : ℕ → ℝ) (C x) : ∑ j ∈ range n, (∑ b ∈ range m, a b * C b j) * x j = ∑ b ∈ range m, a b * mv n C x b := by
  simp only [mv, sum_mul, mul_sum, mul_assoc]; /-> ⊢ ∑ x_1 ∈ range n, ∑ x_2 ∈ range m, a x_2 * (C x_2 x_1 * x x_1) = ∑ b ∈ range m, ∑ i ∈ range n, a b * (C b i * x i) -/ exact sum_comm
lemma BF_cg (N n m) (A X C : ℕ → ℕ → ℝ) (x) : BF N N (fun i j => ∑ a ∈ range n, A a i * ∑ b ∈ range m, X a b * C b j) x x = BF n m X (mv N A x) (mv N C x) := by
  rw [BF_out]; /-> ⊢ ∑ a ∈ range n, mv N A x a * mv N (fun a j => ∑ b ∈ range m, X a b * C b j) x a = BF n m X (mv N A x) (mv N C x) -/ exact sc fun _ _ => congrArg _ (mvmv ..)
lemma dl_sum {n i} (h : i < n) (x : ℕ → ℝ) : ∑ j ∈ range n, dl i j * x j = x i := by simp [dl, h]
lemma BF_dl (n x) : BF n n dl x x = ∑ i ∈ range n, x i ^ 2 := sc fun i h => by rw [dl_sum h, sq]
lemma cut {A : Type*} [AddCommMonoid A] {n m} (h : n ≤ m) {f g : ℕ → A} (e : ∀ i, f i = if i < n then g i else 0) : ∑ i ∈ range m, f i = ∑ i ∈ range n, g i := by
  obtain ⟨k, rfl⟩ := Nat.exists_eq_add_of_le h
  --> k : ℕ;  h : n ≤ n + k  ⊢ ∑ i ∈ range (n + k), f i = ∑ i ∈ range n, g i
  rw [sum_range_add, sc (g := g) fun i hi => by simp [e, hi]]; /-> ⊢ ∑ i ∈ range n, g i + ∑ x ∈ range k, f (n + x) = ∑ i ∈ range n, g i -/ simp [e]
lemma blk {A : Type*} [AddCommMonoid A] (n m) (f : ℕ → A) : ∑ i ∈ range (n * m), f i = ∑ i ∈ range n, ∑ j ∈ range m, f (i * m + j) := by
  induction n; simp; rw [Nat.succ_mul, sum_range_add, sum_range_succ]; simp [*]
lemma tri_sum (n) (f : ℕ → ℕ → ℝ) (h : ∀ a b, f a b = f b a) : ∑ a ∈ range n, ∑ b ∈ range n, f a b = ∑ a ∈ range n, ∑ b ∈ range (a + 1), (2 - dl a b) * f a b := by
  simp only [sub_mul, sum_sub_distrib, dl_sum (Nat.lt_succ_self _), ← mul_sum]
  --> ⊢ ∑ a ∈ range n, ∑ b ∈ range n, f a b = 2 * ∑ i ∈ range n, ∑ i_1 ∈ range (i + 1), f i i_1 - ∑ x ∈ range n, f x x
  induction n with
  --> ⊢ ∑ a ∈ range 0, ∑ b ∈ range 0, f a b = 2 * ∑ i ∈ range 0, ∑ i_1 ∈ range (i + 1), f i i_1 - ∑ x ∈ range 0, f x x
  | zero => simp
  --> ih : ∑ a ∈ range n, ∑ b ∈ range n, f a b = 2 * ∑ i ∈ range n, ∑ i_1 ∈ range (i + 1), f i i_1 - ∑ x ∈ range n, f x x
  --> ⊢ ∑ a ∈ range (n + 1), ∑ b ∈ range (n + 1), f a b = 2 * ∑ i ∈ range (n + 1), ∑ i_1 ∈ range (i + 1), f i i_1 - ∑ x ∈ range (n + 1), f x x
  | succ n ih => simp only [sum_range_succ _ n, sum_add_distrib, ih, h n]; /-> ⊢ 2 * ∑ i ∈ range n, ∑ i_1 ∈ range (i + 1), f i i_1 - ∑ x ∈ range n, f x x + ∑ x ∈ range n, f x n + (∑ x ∈ range n, f x n + f n n) = 2 * (∑ i ∈ range n, ∑ i_1 ∈ range (i + 1), f i i_1 + (∑ x ∈ range n, f x n + f n n)) - (∑ x ∈ range n, f x x + f n n) -/ ring
lemma s2 {A : Type*} [AddCommMonoid A] (f : ℕ → A) : ∑ i ∈ range 2, f i = f 0 + f 1 := by simp [sum_range_succ]
lemma lc_lc (n m) (c : ℕ → ℝ) (A : ℕ → ℕ → ℝ) (b) : lc m (fun a => ∑ i ∈ range n, c i * A i a) b = lc n c fun i => lc m (A i) b := by
  simp only [lc, sum_smul, smul_sum, mul_smul]; /-> ⊢ ∑ x ∈ range m, ∑ x_1 ∈ range n, c x_1 • A x_1 x • b x = ∑ i ∈ range n, ∑ x ∈ range m, c i • A i x • b x -/ exact sum_comm
lemma lc_sub (n) (c d : ℕ → ℝ) (b) : lc n (fun a => c a - d a) b = lc n c b - lc n d b := by simp [lc, sub_smul]
lemma lc_mul (n t) (c : ℕ → ℝ) (b) : lc n (fun a => t * c a) b = t • lc n c b := by simp [lc, mul_smul, smul_sum]
lemma lc_c {n c d} (h : ∀ i < n, c i = d i) (b) : lc n c b = lc n d b := sc fun i hi => by rw [h i hi]
lemma lc_cut {n m} (h : n ≤ m) (c b) : lc m (fun i => if i < n then c i else 0) b = lc n c b := cut h (by simp)
def ON (n : ℕ) (e : ℕ → V) := ∀ i < n, ∀ j < n, ip (e i) (e j) = dl i j
lemma ON.lc {n e} (h : ON n e) (x y) : ip (lc n x e) (lc n y e) = ∑ i ∈ range n, x i * y i :=
  (BF_lc _ h ..).trans (sc fun i hi => by rw [dl_sum hi])
lemma gs_on {n} {u v : ℕ → V} {N : ℕ → ℝ} (p : ∀ i < n, ip (u i) (u i) = N i ∧ 0 < N i)
    (h : ∀ i < n, u i = v i - lc i (fun j => ip (u j) (v i) / N j) u) : ON n fun i => (1 / √(N i)) • u i := by
  have k : ∀ i < n, ∀ j < i, ip (u j) (u i) = 0 := by
    intro i; induction i using Nat.strong_induction_on with | _ i ih =>
    --> i : ℕ;  ih : ∀ m < i, m < n → ∀ j < m, (ip (u j)) (u m) = 0  ⊢ i < n → ∀ j < i, (ip (u j)) (u i) = 0
    intro hi j hj
    --> hi : i < n;  j : ℕ;  hj : j < i
    have := p j (by omega)
    --> this : (ip (u j)) (u j) = N j ∧ 0 < N j
    rw [h i hi, map_sub, lc_r, sum_eq_single_of_mem j (mem_range.2 hj), this.1, mul_div_cancel₀ _ this.2.ne', sub_self]
    --> ⊢ ∀ b ∈ range i, b ≠ j → (ip (u j)) (u b) * ((ip (u b)) (v i) / N b) = 0
    intro l hl ne; rw [mem_range] at hl
    --> l : ℕ;  hl : l < i;  ne : l ≠ j  ⊢ (ip (u j)) (u l) * ((ip (u l)) (v i) / N l) = 0
    rcases ne.lt_or_gt with a | a
    --> a : l < j
    · rw [ip_comm, ih j hj (by omega) l a, zero_mul]
    --> a : j < l
    · rw [ih l hl (by omega) j a, zero_mul]
  intro i hi j hj
  --> i : ℕ;  hi : i < n;  j : ℕ;  hj : j < n
  --> ⊢ (ip ((fun i => (1 / √(N i)) • u i) i)) ((fun i => (1 / √(N i)) • u i) j) = dl i j
  rcases lt_trichotomy i j with a | rfl | a
  --> a : i < j
  · simp [dl, a.ne, k j hj i a]
  --> hj : i < n  ⊢ (ip ((fun i => (1 / √(N i)) • u i) i)) ((fun i => (1 / √(N i)) • u i) i) = dl i i
  · obtain ⟨a, b⟩ := p i hi; simp [dl, a]; field_simp; /-> a : (ip (u i)) (u i) = N i;  b : 0 < N i  ⊢ N i = √(N i) ^ 2 -/ simp [b.le]
  --> a : j < i
  · rw [ip_comm]; /-> ⊢ (ip ((fun i => (1 / √(N i)) • u i) j)) ((fun i => (1 / √(N i)) • u i) i) = dl i j -/ simp [dl, a.ne', k i hi j a]
lemma compl {n} {U : ℕ → ℕ → ℝ} (h : ∀ m < n, ∀ l < n, ∑ i ∈ range n, U m i * U l i = dl m l) (x y) : ∑ m ∈ range n, mv n U x m * mv n U y m = ∑ i ∈ range n, x i * y i := by
  let A : Matrix (Fin n) (Fin n) ℝ := .of fun i j => U i j
  have : A.transpose * A = 1 := mul_eq_one_comm.1 (by ext i j; /-> i j : Fin n  ⊢ (A * A.transpose) i j = 1 i j -/ simpa [A, Matrix.mul_apply, Matrix.one_apply, dl, Finset.sum_range, Fin.ext_iff] using h i i.2 j j.2)
  simp only [mv, Finset.sum_range]
  --> ⊢ ∑ i, (∑ i_1, U ↑i ↑i_1 * x ↑i_1) * ∑ i_1, U ↑i ↑i_1 * y ↑i_1 = ∑ i, x ↑i * y ↑i
  change A.mulVec (fun i => x i) ⬝ᵥ A.mulVec (fun i => y i) = _
  --> ⊢ ((A.mulVec fun i => x ↑i) ⬝ᵥ A.mulVec fun i => y ↑i) = ∑ i, x ↑i * y ↑i
  rw [Matrix.dotProduct_mulVec, ← Matrix.mulVec_transpose, Matrix.mulVec_mulVec, this, Matrix.one_mulVec]; /-> ⊢ ((fun i => x ↑i) ⬝ᵥ fun i => y ↑i) = ∑ i, x ↑i * y ↑i -/ rfl
def Sy (e : ℕ) : Submodule ℝ V := LinearMap.eqLocus mi (sg e • LinearMap.id)
lemma Sy_iff {e u} : u ∈ Sy e ↔ mi u = sg e • u := Iff.rfl
lemma sg_c (e) : sg e = 1 ∨ sg e = -1 := by unfold sg; split_ifs <;> simp
lemma sy_mem (e u) : u + sg e • mi u ∈ Sy e := by rw [Sy_iff]; /-> ⊢ mi (u + sg e • mi u) = sg e • (u + sg e • mi u) -/ rcases sg_c e with h | h <;> simp [h, add_comm]
def Inv (Q : V →ₗ[ℝ] V →ₗ[ℝ] ℝ) := ∀ u v, Q (mi u) v = Q u (mi v)
lemma fold {Q : V →ₗ[ℝ] V →ₗ[ℝ] ℝ} {e u v} (i : Q (mi u) v = Q u (mi v)) (h : v ∈ Sy e) : Q (u + sg e • mi u) v = 2 * Q u v := by
  simp [i, Sy_iff.1 h]; /-> ⊢ (Q u) v + sg e * (sg e * (Q u) v) = 2 * (Q u) v -/ rcases sg_c e with h | h <;> rw [h] <;> ring
lemma sy_orth {e f u v} (a : e < 2) (b : f < 2) (n : e ≠ f) (h : u ∈ Sy e) (k : v ∈ Sy f) : ip u v = 0 := by
  have := ip_mi u v; rw [Sy_iff.1 h, Sy_iff.1 k] at this
  --> this : (ip (sg e • u)) v = (ip u) (sg f • v)
  interval_cases e <;> interval_cases f <;> simp [sg] at this n <;> linarith
lemma ml_mi {f g} (a : CB f) (b : CB g) (h : ∀ x, f (σ x) = g x) (u) : mi (ml f u) = ml g (mi u) := by ext; /-> x✝ : Space  ⊢ ↑(mi ((ml f) u)) x✝ = ↑((ml g) (mi u)) x✝ -/ simp [ml_f, a, b, h]
lemma BF_blk (n m A x y) : BF (n + m) (n + m) A (fun i => if i < n then x i else y (i - n)) (fun i => if i < n then x i else y (i - n)) =
    BF n n A x x + BF m n (fun c j => A (n + c) j + A j (n + c)) y x + BF m m (fun c b => A (n + c) (n + b)) y y := by
  have e (f : ℕ → ℝ) : ∑ i ∈ range (n + m), f i * (if i < n then x i else y (i - n)) = ∑ i ∈ range n, f i * x i + ∑ i ∈ range m, f (n + i) * y i := by
    rw [sum_range_add]; /-> ⊢ ((∑ x_1 ∈ range n, f x_1 * if x_1 < n then x x_1 else y (x_1 - n)) + ∑ x_1 ∈ range m, f (n + x_1) * if n + x_1 < n then x (n + x_1) else y (n + x_1 - n)) = … -/ exact congrArg₂ _ (sc fun i h => by simp [h]) (by simp)
  have t : BF m n (fun c j => A j (n + c)) y x = BF n m (fun j c => A j (n + c)) x y := by
    simp only [BF, mul_sum]; /-> ⊢ ∑ x_1 ∈ range m, ∑ i ∈ range n, y x_1 * (A i (n + x_1) * x i) = ∑ x_1 ∈ range n, ∑ i ∈ range m, x x_1 * (A x_1 (n + i) * y i) -/ exact sum_comm.trans (sc fun _ _ => sc fun _ _ => by ring)
  rw [BF_add, t]; simp only [BF, mul_comm _ (Finset.sum _ _)]; simp only [e, add_mul _ _ (x _), add_mul _ _ (y _), sum_add_distrib]; ring

def vl (x : ℕ) : ℝ := x / 2 ^ 56 - 1
def Ap (x : ℕ) (v e : ℝ) := |vl x - v| ≤ e / 2 ^ 56 ∧ |v| ≤ 1
lemma bs_ok (y : ℝ) (k) : ∀ l : ℕ, l ≤ y → y ≤ l + 2 ^ k → bs y l k ≤ y ∧ y ≤ bs y l k + 1 := by
  induction k with
  --> ⊢ ∀ (l : ℕ), ↑l ≤ y → y ≤ ↑l + 2 ^ 0 → ↑(bs y l 0) ≤ y ∧ y ≤ ↑(bs y l 0) + 1
  | zero => intro l a b; rw [bs]; /-> l : ℕ;  a : ↑l ≤ y;  b : y ≤ ↑l + 2 ^ 0  ⊢ ↑(if 0 = 0 then l else bs y (if y < ↑(l + 2 ^ (0 - 1)) then l else l + 2 ^ (0 - 1)) (0 - 1)) ≤ y ∧ y ≤ ↑(if 0 = 0 then l else bs y (if y < ↑(l + 2 ^ (0 - 1)) then l else l + 2 ^ (0 - 1)) (0 - 1)) + 1 -/ simp_all
  | succ k ih =>
    --> ih : ∀ (l : ℕ), ↑l ≤ y → y ≤ ↑l + 2 ^ k → ↑(bs y l k) ≤ y ∧ y ≤ ↑(bs y l k) + 1
    --> ⊢ ∀ (l : ℕ), ↑l ≤ y → y ≤ ↑l + 2 ^ (k + 1) → ↑(bs y l (k + 1)) ≤ y ∧ y ≤ ↑(bs y l (k + 1)) + 1
    intro l a b; rw [bs, if_neg k.succ_ne_zero, Nat.add_sub_cancel]
    --> l : ℕ;  a : ↑l ≤ y;  b : y ≤ ↑l + 2 ^ (k + 1)
    --> ⊢ ↑(bs y (if y < ↑(l + 2 ^ k) then l else l + 2 ^ k) k) ≤ y ∧ y ≤ ↑(bs y (if y < ↑(l + 2 ^ k) then l else l + 2 ^ k) k) + 1
    rw [pow_succ] at b
    --> b : y ≤ ↑l + 2 ^ k * 2
    split_ifs with h <;> apply ih <;> push_cast at h ⊢ <;> linarith
lemma qz_ok {v} (h : |v| ≤ 0.9999999) : Ap (qz v) v 1 := by
  have a := abs_le.1 h
  --> a : -0.9999999 ≤ v ∧ v ≤ 0.9999999
  have := bs_ok ((v + 1) * 72057594037927936 + 1 / 3) 57 0 (by push_cast; linarith) (by push_cast; /-> ⊢ (v + 1) * 72057594037927936 + 1 / 3 ≤ 0 + 2 ^ 57 -/ linarith)
  --> this : ↑(bs ((v + 1) * 72057594037927936 + 1 / 3) 0 57) ≤ (v + 1) * 72057594037927936 + 1 / 3 ∧ (v + 1) * 72057594037927936 + 1 / 3 ≤ ↑(bs ((v + 1) * 72057594037927936 + 1 / 3) 0 57) + 1
  rw [← qz] at this
  --> this : ↑(qz v) ≤ (v + 1) * 72057594037927936 + 1 / 3 ∧ (v + 1) * 72057594037927936 + 1 / 3 ≤ ↑(qz v) + 1
  unfold Ap vl
  --> ⊢ |↑(qz v) / 2 ^ 56 - 1 - v| ≤ 1 / 2 ^ 56 ∧ |v| ≤ 1
  exact ⟨abs_le.2 ⟨by linarith, by linarith⟩, by linarith⟩
lemma mm_ok (x y : ℕ) : (0:ℝ) ≤ x * y - (mh x y * 2 ^ 56 + mm x y * 2 ^ 28) ∧ x * y - (mh x y * 2 ^ 56 + mm x y * 2 ^ 28) ≤ (2:ℝ) ^ 28 := by
  have d (x : ℕ) : 268435456 * (x / 268435456 : ℕ) + (x % 268435456 : ℕ) = (x : ℝ) := mod_cast Nat.div_add_mod x _
  have : (x * y - (mh x y * 2 ^ 56 + mm x y * 2 ^ 28) : ℝ) = (x % 268435456 * (y % 268435456) % 268435456 : ℕ) := by
    have := d (x % 268435456 * (y % 268435456))
    --> this : 268435456 * ↑(x % 268435456 * (y % 268435456) / 268435456) + ↑(x % 268435456 * (y % 268435456) % 268435456) = ↑(x % 268435456 * (y % 268435456))
    rw [← d x, ← d y, mh, mm]; simp only [Nat.cast_mul, Nat.cast_add] at this ⊢; /-> this : … = ↑(x % 268435456) * ↑(y % 268435456)  ⊢ (268435456 * ↑(x / 268435456) + ↑(x % 268435456)) * (268435456 * ↑(y / 268435456) + ↑(y % 268435456)) - (↑(x / 268435456) * ↑(y / 268435456) * 2 ^ 56 + (↑(x / 268435456) * ↑(y % 268435456) + ↑(x % 268435456) * ↑(y / 268435456) + ↑(x % 268435456 * (y % 268435456) / 268435456)) * 2 ^ 28) = … -/ linarith
  rw [this]; /-> ⊢ 0 ≤ ↑(x % 268435456 * (y % 268435456) % 268435456) ∧ ↑(x % 268435456 * (y % 268435456) % 268435456) ≤ 2 ^ 28 -/ exact ⟨by positivity, mod_cast (Nat.mod_lt _ (by norm_num)).le⟩
lemma mul_err {a b u v e f : ℝ} (h : |a - u| ≤ e ∧ |u| ≤ 1) (k : |b - v| ≤ f ∧ |v| ≤ 1) : |a * b - u * v| ≤ e * f + e * 1 + f * 1 := by
  rw [show a * b - u * v = (a - u) * (b - v) + (a - u) * v + (b - v) * u by ring]
  --> ⊢ |(a - u) * (b - v) + (a - u) * v + (b - v) * u| ≤ e * f + e * 1 + f * 1
  exact norm_add_le_of_le (E := ℝ) (norm_add_le_of_le (norm_mul_le_of_le h.1 k.1) (norm_mul_le_of_le h.1 k.2)) (norm_mul_le_of_le k.1 h.2)
lemma Ap.mul {x y u v e f} (h : Ap x u e) (k : Ap y v f) (d : ℝ) (l : e * f ≤ 2 ^ 56 ∧ e + f + 3 ≤ d := by norm_num) : Ap (mq x y) (u * v) d := by
  have b : |u * v| ≤ 1 * 1 := norm_mul_le_of_le (α := ℝ) h.2 k.2
  refine ⟨?_, by linarith⟩
  --> ⊢ |vl (mq x y) - u * v| ≤ d / 2 ^ 56
  have := mul_err h k; have := mm_ok x y
  --> this✝ : |vl x * vl y - u * v| ≤ e / 2 ^ 56 * (f / 2 ^ 56) + e / 2 ^ 56 * 1 + f / 2 ^ 56 * 1
  --> this : 0 ≤ ↑x * ↑y - (↑(mh x y) * 2 ^ 56 + ↑(mm x y) * 2 ^ 28) ∧ ↑x * ↑y - (↑(mh x y) * 2 ^ 56 + ↑(mm x y) * 2 ^ 28) ≤ 2 ^ 28
  have d1 : (mm x y / 268435456 : ℕ) * 268435456 ≤ (mm x y : ℝ) := by norm_cast; /-> ⊢ mm x y / 268435456 * 268435456 ≤ mm x y -/ omega
  have d2 : (mm x y : ℝ) ≤ (mm x y / 268435456 : ℕ) * 268435456 + 268435456 := by norm_cast; /-> ⊢ mm x y ≤ mm x y / 268435456 * 268435456 + 268435456 -/ omega
  simp only [abs_le, vl, mq] at *
  --> b : -(1 * 1) ≤ u * v ∧ u * v ≤ 1 * 1
  --> this : -(e / 2 ^ 56 * (f / 2 ^ 56) + e / 2 ^ 56 * 1 + f / 2 ^ 56 * 1) ≤ (↑x / 2 ^ 56 - 1) * (↑y / 2 ^ 56 - 1) - u * v ∧ (↑x / 2 ^ 56 - 1) * (↑y / 2 ^ 56 - 1) - u * v ≤ e / 2 ^ 56 * (f / 2 ^ 56) + e / 2 ^ 56 * 1 + f / 2 ^ 56 * 1
  --> ⊢ -(d / 2 ^ 56) ≤ ↑(mh x y + mm x y / 268435456 + 144115188075855872 - (x + y)) / 2 ^ 56 - 1 - u * v ∧ ↑(mh x y + mm x y / 268435456 + 144115188075855872 - (x + y)) / 2 ^ 56 - 1 - u * v ≤ d / 2 ^ 56
  rcases le_total (x + y) (mh x y + mm x y / 268435456 + 144115188075855872) with c | c
  --> c : x + y ≤ mh x y + mm x y / 268435456 + 144115188075855872
  · rw [Nat.cast_sub c]; push_cast; /-> ⊢ -(d / 2 ^ 56) ≤ (↑(mh x y) + ↑(mm x y / 268435456) + 144115188075855872 - (↑x + ↑y)) / 2 ^ 56 - 1 - u * v ∧ (↑(mh x y) + ↑(mm x y / 268435456) + 144115188075855872 - (↑x + ↑y)) / 2 ^ 56 - 1 - u * v ≤ d / 2 ^ 56 -/ constructor <;> linarith
  --> c : mh x y + mm x y / 268435456 + 144115188075855872 ≤ x + y
  · rw [Nat.sub_eq_zero_of_le c]; rw [← Nat.cast_le (α := ℝ)] at c; push_cast at c ⊢; /-> c : ↑(mh x y) + ↑(mm x y / 268435456) + 144115188075855872 ≤ ↑x + ↑y  ⊢ -(d / 2 ^ 56) ≤ 0 / 2 ^ 56 - 1 - u * v ∧ 0 / 2 ^ 56 - 1 - u * v ≤ d / 2 ^ 56 -/ constructor <;> linarith
lemma gram_err {R N} {A Z : ℕ → ℕ → ℝ} {X : ℕ → ℕ → ℝ} (h : ∀ n < R, ∀ j < N, |A n j - Z n j| ≤ 8 / 10 ^ 11)
    (k : ∀ i j, |X i j - ∑ n ∈ range R, A n i * A n j| ≤ R / 10 ^ 18) (x) :
    ∑ n ∈ range R, mv N Z x n ^ 2 ≤ 1.00001 * BF N N X x x + R * N / 1000000000000000 * ∑ i ∈ range N, x i ^ 2 ∧
    (BF N N X x x - R * N / 1000000000000000 * ∑ i ∈ range N, x i ^ 2) / 1.00001 ≤ ∑ n ∈ range R, mv N Z x n ^ 2 := by
  have c := sq_sum_le_card_mul_sum_sq (s := range N) (f := fun i => |x i|)
  --> c : (∑ i ∈ range N, |x i|) ^ 2 ≤ ↑(#(range N)) * ∑ i ∈ range N, |x i| ^ 2
  simp only [card_range, sq_abs] at c
  --> c : (∑ i ∈ range N, |x i|) ^ 2 ≤ ↑N * ∑ x_1 ∈ range N, x x_1 ^ 2
  have b {a : ℕ → ℝ} {e} (h : ∀ j < N, |a j| ≤ e) : |∑ j ∈ range N, a j * x j| ≤ e * ∑ i ∈ range N, |x i| := by
    rw [mul_sum]; /-> ⊢ |∑ j ∈ range N, a j * x j| ≤ ∑ i ∈ range N, e * |x i| -/ exact (abs_sum_le_sum_abs _ _).trans (sle fun j hj => norm_mul_le_of_le (α := ℝ) (h j hj) le_rfl)
  generalize ∑ i ∈ range N, |x i| = t at *
  --> t : ℝ;  c : t ^ 2 ≤ ↑N * ∑ x_1 ∈ range N, x x_1 ^ 2
  --> b : ∀ {a : ℕ → ℝ} {e : ℝ}, (∀ j < N, |a j| ≤ e) → |∑ j ∈ range N, a j * x j| ≤ e * t
  have e : |BF N N (fun i j => X i j - ∑ n ∈ range R, A n i * A n j) x x| ≤ R / 10 ^ 18 * t * t := by
    simp only [BF, mul_comm (x _)]; /-> ⊢ |∑ x_1 ∈ range N, (∑ x_2 ∈ range N, (X x_1 x_2 - ∑ n ∈ range R, A n x_1 * A n x_2) * x x_2) * x x_1| ≤ ↑R / 10 ^ 18 * t * t -/ exact b fun i _ => b fun j _ => k i j
  rw [BF_sub, BF_out, abs_le] at e
  --> e : -(↑R / 10 ^ 18 * t * t) ≤ BF N N X x x - ∑ a ∈ range R, mv N A x a * mv N A x a ∧ BF N N X x x - ∑ a ∈ range R, mv N A x a * mv N A x a ≤ ↑R / 10 ^ 18 * t * t
  have d (n) (hn : n < R) : (mv N A x n - mv N Z x n) ^ 2 ≤ (8 / 10 ^ 11 * t) ^ 2 := by
    rw [← sq_abs]; gcongr; /-> ⊢ |mv N A x n - mv N Z x n| ≤ 8 / 10 ^ 11 * t -/ simpa only [mv, sub_mul, sum_sub_distrib] using b (h n hn)
  have f {a b e : ℝ} (h : (a - b) ^ 2 ≤ e) : a ^ 2 ≤ 1.00001 * b ^ 2 + 100001 * e ∧ b ^ 2 ≤ 1.00001 * a ^ 2 + 100001 * e := by
    constructor <;> nlinarith only [h, sq_nonneg (b - 100000 * (a - b)), sq_nonneg (a + 100000 * (a - b))]
  have p := sle fun n hn => (f (d n hn)).1
  --> p : ∑ i ∈ range R, mv N A x i ^ 2 ≤ ∑ i ∈ range R, (1.00001 * mv N Z x i ^ 2 + 100001 * (8 / 10 ^ 11 * t) ^ 2)
  have q := sle fun n hn => (f (d n hn)).2
  --> q : ∑ i ∈ range R, mv N Z x i ^ 2 ≤ ∑ i ∈ range R, (1.00001 * mv N A x i ^ 2 + 100001 * (8 / 10 ^ 11 * t) ^ 2)
  simp only [sum_add_distrib, sum_const, card_range, nsmul_eq_mul, ← mul_sum, ← sq] at p q e
  --> p : ∑ i ∈ range R, mv N A x i ^ 2 ≤ 1.00001 * ∑ i ∈ range R, mv N Z x i ^ 2 + ↑R * (100001 * (8 / 10 ^ 11 * t) ^ 2)
  --> q : ∑ i ∈ range R, mv N Z x i ^ 2 ≤ 1.00001 * ∑ i ∈ range R, mv N A x i ^ 2 + ↑R * (100001 * (8 / 10 ^ 11 * t) ^ 2)
  --> e : -(↑R / 10 ^ 18 * t * t) ≤ BF N N X x x - ∑ x_1 ∈ range R, mv N A x x_1 ^ 2 ∧ BF N N X x x - ∑ x_1 ∈ range R, mv N A x x_1 ^ 2 ≤ ↑R / 10 ^ 18 * t * t
  have := mul_le_mul_of_nonneg_left c R.cast_nonneg
  --> this : ↑R * t ^ 2 ≤ ↑R * (↑N * ∑ x_1 ∈ range N, x x_1 ^ 2)
  have : 0 ≤ R * t ^ 2 := by positivity
  rw [div_le_iff₀ (by norm_num)]
  --> ⊢ … ∧ BF N N X x x - … ≤ (∑ n ∈ range R, mv N Z x n ^ 2) * 1.00001
  constructor <;> linarith
def XA (g e w n j : ℕ) := 1024 * vl (XQ g e w 0 j n)
lemma XM_ok (hN : NR = NC * 64) {g e w : ℕ} (z : g < 4 ∧ e < 2 ∧ w < 2) (i j) : |XM g e w i j - ∑ n ∈ range NR, XA g e w n i * XA g e w n j| ≤ NR / 10 ^ 18 := by
  wlog h : ¬i < j
  --> this : NR = NC * 64 → ∀ {g e w : ℕ}, g < 4 ∧ e < 2 ∧ w < 2 → ∀ (i j : ℕ), ¬i < j → |XM g e w i j - ∑ n ∈ range NR, XA g e w n i * XA g e w n j| ≤ ↑NR / 10 ^ 18
  --> h : ¬¬i < j
  · have := this hN z j i (by omega)
    --> this : |XM g e w j i - ∑ n ∈ range NR, XA g e w n j * XA g e w n i| ≤ ↑NR / 10 ^ 18
    rw [XM, if_neg (by omega)] at this; rw [XM, if_pos (by omega)]; /-> this : |XG g e w j i - ∑ n ∈ range NR, XA g e w n j * XA g e w n i| ≤ ↑NR / 10 ^ 18  ⊢ |XG g e w j i - ∑ n ∈ range NR, XA g e w n i * XA g e w n j| ≤ ↑NR / 10 ^ 18 -/ simpa only [mul_comm] using this
  --> h : ¬i < j
  have xf (j n : ℕ) : XF (xi g e w j) n = XQ g e w 0 j n := by
    have u : xi g e w j / 4 % 4 = g ∧ xi g e w j / 2 % 2 = e ∧ xi g e w j % 2 = w ∧ xi g e w j / 16 = j := by unfold xi; /-> ⊢ (j * 16 + g * 4 + e * 2 + w) / 4 % 4 = g ∧ (j * 16 + g * 4 + e * 2 + w) / 2 % 2 = e ∧ (j * 16 + g * 4 + e * 2 + w) % 2 = w ∧ (j * 16 + g * 4 + e * 2 + w) / 16 = j -/ omega
    rw [XF, u.1, u.2.1, u.2.2.1, u.2.2.2]
  have q (c l j) : XQ g e w 0 j (c * 64 + l) = XQ g e w c j l := by simp only [XQ, zero_mul, zero_add]
  have k (x y : ℕ) : |(mh x y * 268435456 + mm x y) / 2 ^ 64 - (x + y) / 2 ^ 36 + 2 ^ 20 - 1024 * vl x * (1024 * vl y)| ≤ 1 / 10 ^ 18 := by
    have := mm_ok x y; unfold vl; /-> this : 0 ≤ ↑x * ↑y - (↑(mh x y) * 2 ^ 56 + ↑(mm x y) * 2 ^ 28) ∧ ↑x * ↑y - (↑(mh x y) * 2 ^ 56 + ↑(mm x y) * 2 ^ 28) ≤ 2 ^ 28  ⊢ |… - 1024 * (↑x / 2 ^ 56 - 1) * (1024 * (↑y / 2 ^ 56 - 1))| ≤ 1 / 10 ^ 18 -/ exact abs_le.2 ⟨by linarith, by linarith⟩
  have := norm_sum_le_of_le (E := ℝ) (range NC) fun c _ => norm_sum_le_of_le (range 64) fun l _ => k (XQ g e w c i l) (XQ g e w c j l)
  --> this : ‖∑ b ∈ range NC, ∑ b_1 ∈ range 64, ((↑(mh (XQ g e w b i b_1) (XQ g e w b j b_1)) * 268435456 + ↑(mm (XQ g e w b i b_1) (XQ g e w b j b_1))) / 2 ^ 64 - (↑(XQ g e w b i b_1) + ↑(XQ g e w b j b_1)) / 2 ^ 36 + 2 ^ 20 - 1024 * vl (XQ g e w b i b_1) * (1024 * vl (XQ g e w b j b_1)))‖ ≤ ∑ b ∈ range NC, ∑ b ∈ range 64, 1 / 10 ^ 18
  refine le_of_eq_of_le (congrArg abs ?_) (this.trans_eq (by simp [hN]; /-> ⊢ ↑NC * (64 * (10 ^ 18)⁻¹) = ↑NC * 64 / 10 ^ 18 -/ ring))
  --> ⊢ … = ∑ b ∈ range NC, ∑ b_1 ∈ range 64, ((↑(mh (XQ g e w b i b_1) (XQ g e w b j b_1)) * 268435456 + ↑(mm (XQ g e w b i b_1) (XQ g e w b j b_1))) / 2 ^ 64 - (↑(XQ g e w b i b_1) + ↑(XQ g e w b j b_1)) / 2 ^ 36 + 2 ^ 20 - 1024 * vl (XQ g e w b i b_1) * (1024 * vl (XQ g e w b j b_1)))
  simp only [XM, XG, if_neg h, chunk, XS, xf, hN, blk, XA, q, sum_sub_distrib, sum_add_distrib, ← sum_div, ← sum_mul, sum_const, card_range, nsmul_eq_mul]
  push_cast; ring
lemma csr {N I} {c1 : ℕ → ℕ} {c2 : ℕ → ℕ → ℕ} {l : ℕ → ℕ → ℕ → ℕ} {a b d : ℕ → ℕ} (f : ℕ → ℝ)
    (h : ∀ i < I, ∀ c < c1 i, ∀ n < c2 i c, l i c n < N ∧ a (l i c n) = i ∧ b (l i c n) = c ∧ d (l i c n) = n)
    (k : ∀ j < N, f j = 0 ∨ a j < I ∧ b j < c1 (a j) ∧ d j < c2 (a j) (b j) ∧ l (a j) (b j) (d j) = j) :
    ∑ j ∈ range N, f j = ∑ i ∈ range I, ∑ c ∈ range (c1 i), ∑ n ∈ range (c2 i c), f (l i c n) := by
  rw [sum_sigma', sum_sigma']; symm
  --> ⊢ ∑ x ∈ ((range I).sigma fun i => range (c1 i)).sigma fun x => range (c2 x.fst x.snd), f (l x.fst.fst x.fst.snd x.snd) = ∑ j ∈ range N, f j
  refine sum_bij_ne_zero (fun p _ _ => l p.1.1 p.1.2 p.2) ?_ ?_ ?_ fun _ _ _ => rfl
  --> ⊢ ∀ a ∈ …, f (l a.fst.fst a.fst.snd a.snd) ≠ 0 → l a.fst.fst a.fst.snd a.snd ∈ range N
  · simp only [mem_sigma, mem_range]; /-> ⊢ ∀ (a : (_ : (_ : ℕ) × ℕ) × ℕ), (a.fst.fst < I ∧ a.fst.snd < c1 a.fst.fst) ∧ a.snd < c2 a.fst.fst a.fst.snd → f (l a.fst.fst a.fst.snd a.snd) ≠ 0 → l a.fst.fst a.fst.snd a.snd < N -/ exact fun p m _ => (h _ m.1.1 _ m.1.2 _ m.2).1
  --> ⊢ ∀ a₁ ∈ …, f (l a₁.fst.fst a₁.fst.snd a₁.snd) ≠ 0 → ∀ a₂ ∈ ((range I).sigma fun i => range (c1 i)).sigma fun x => range (c2 x.fst x.snd), f (l a₂.fst.fst a₂.fst.snd a₂.snd) ≠ 0 → l a₁.fst.fst a₁.fst.snd a₁.snd = l a₂.fst.fst a₂.fst.snd a₂.snd → a₁ = a₂
  · simp only [mem_sigma, mem_range]; rintro ⟨⟨i, c⟩, n⟩ m _ ⟨⟨i', c'⟩, n'⟩ m' _ e
    --> n i c : ℕ
    --> m : (⟨⟨i, c⟩, n⟩.fst.fst < I ∧ ⟨⟨i, c⟩, n⟩.fst.snd < c1 ⟨⟨i, c⟩, n⟩.fst.fst) ∧ ⟨⟨i, c⟩, n⟩.snd < c2 ⟨⟨i, c⟩, n⟩.fst.fst ⟨⟨i, c⟩, n⟩.fst.snd
    --> h₁₂✝ : f (l ⟨⟨i, c⟩, n⟩.fst.fst ⟨⟨i, c⟩, n⟩.fst.snd ⟨⟨i, c⟩, n⟩.snd) ≠ 0;  n' i' c' : ℕ
    --> m' : (⟨⟨i', c'⟩, n'⟩.fst.fst < I ∧ ⟨⟨i', c'⟩, n'⟩.fst.snd < c1 ⟨⟨i', c'⟩, n'⟩.fst.fst) ∧ ⟨⟨i', c'⟩, n'⟩.snd < c2 ⟨⟨i', c'⟩, n'⟩.fst.fst ⟨⟨i', c'⟩, n'⟩.fst.snd
    --> h₂₂✝ : f (l ⟨⟨i', c'⟩, n'⟩.fst.fst ⟨⟨i', c'⟩, n'⟩.fst.snd ⟨⟨i', c'⟩, n'⟩.snd) ≠ 0
    --> e : l ⟨⟨i, c⟩, n⟩.fst.fst ⟨⟨i, c⟩, n⟩.fst.snd ⟨⟨i, c⟩, n⟩.snd = l ⟨⟨i', c'⟩, n'⟩.fst.fst ⟨⟨i', c'⟩, n'⟩.fst.snd ⟨⟨i', c'⟩, n'⟩.snd
    --> ⊢ ⟨⟨i, c⟩, n⟩ = ⟨⟨i', c'⟩, n'⟩
    have p := (h _ m.1.1 _ m.1.2 _ m.2).2; have q := (h _ m'.1.1 _ m'.1.2 _ m'.2).2
    --> p : a (l ⟨⟨i, c⟩, n⟩.fst.fst ⟨⟨i, c⟩, n⟩.fst.snd ⟨⟨i, c⟩, n⟩.snd) = ⟨⟨i, c⟩, n⟩.fst.fst ∧ b (l ⟨⟨i, c⟩, n⟩.fst.fst ⟨⟨i, c⟩, n⟩.fst.snd ⟨⟨i, c⟩, n⟩.snd) = ⟨⟨i, c⟩, n⟩.fst.snd ∧ d (l ⟨⟨i, c⟩, n⟩.fst.fst ⟨⟨i, c⟩, n⟩.fst.snd ⟨⟨i, c⟩, n⟩.snd) = ⟨⟨i, c⟩, n⟩.snd
    --> q : a (l ⟨⟨i', c'⟩, n'⟩.fst.fst ⟨⟨i', c'⟩, n'⟩.fst.snd ⟨⟨i', c'⟩, n'⟩.snd) = ⟨⟨i', c'⟩, n'⟩.fst.fst ∧ b (l ⟨⟨i', c'⟩, n'⟩.fst.fst ⟨⟨i', c'⟩, n'⟩.fst.snd ⟨⟨i', c'⟩, n'⟩.snd) = ⟨⟨i', c'⟩, n'⟩.fst.snd ∧ d (l ⟨⟨i', c'⟩, n'⟩.fst.fst ⟨⟨i', c'⟩, n'⟩.fst.snd ⟨⟨i', c'⟩, n'⟩.snd) = ⟨⟨i', c'⟩, n'⟩.snd
    rw [e, q.1, q.2.1, q.2.2] at p; dsimp only at p; /-> p : i' = i ∧ c' = c ∧ n' = n -/ simp [p]
  --> ⊢ ∀ b ∈ range N, f b ≠ 0 → ∃ a, ∃ (_ : a ∈ …) (_ : f (l a.fst.fst a.fst.snd a.snd) ≠ 0), l a.fst.fst a.fst.snd a.snd = b
  · intro j hj z
    --> j : ℕ;  hj : j ∈ range N;  z : f j ≠ 0
    --> ⊢ ∃ a, ∃ (_ : …) (_ : f (l a.fst.fst a.fst.snd a.snd) ≠ 0), l a.fst.fst a.fst.snd a.snd = j
    have := (k j (mem_range.1 hj)).resolve_left z
    --> this : a j < I ∧ b j < c1 (a j) ∧ d j < c2 (a j) (b j) ∧ l (a j) (b j) (d j) = j
    exact ⟨⟨⟨a j, b j⟩, d j⟩, by simp [this], by simpa [this], this.2.2.2⟩
lemma pw {E F w A ρ N a b e f L : ℝ} (r0 : 0 < ρ) (r1 : ρ < 1) (N0 : 0 ≤ N) (A0 : 0 ≤ A) (a0 : 0 < a) (b0 : 0 < b)
    (h : w ≤ ρ * A) (k : w ≤ (1 - ρ) * N) (he : |E| ≤ e) (hf : |F| ≤ f) (l : N + e ^ 2 / a + f ^ 2 / b ≤ L) (q p u r : ℝ) :
    2 * E * q * r + 2 * F * p * r + w * (u + r) ^ 2 - A * u ^ 2 ≤ a * q ^ 2 + b * p ^ 2 + L * r ^ 2 := by
  have c {E e a : ℝ} (a0 : 0 < a) (h : |E| ≤ e) (q : ℝ) : 2 * E * q * r ≤ a * q ^ 2 + e ^ 2 / a * r ^ 2 := by
    trans a * q ^ 2 + |E| ^ 2 / a * r ^ 2
    --> ⊢ 2 * E * q * r ≤ a * q ^ 2 + |E| ^ 2 / a * r ^ 2
    · rw [sq_abs]; field_simp; /-> ⊢ 2 * E * q * r * a ≤ q ^ 2 * a ^ 2 + E ^ 2 * r ^ 2 -/ nlinarith only [sq_nonneg (a * q - E * r)]
    --> ⊢ a * q ^ 2 + |E| ^ 2 / a * r ^ 2 ≤ a * q ^ 2 + e ^ 2 / a * r ^ 2
    · gcongr
  have : w * (u + r) ^ 2 ≤ A * u ^ 2 + N * r ^ 2 := by
    rcases le_total w 0 with z | z
    --> z : w ≤ 0
    · exact (mul_nonpos_of_nonpos_of_nonneg z (sq_nonneg _)).trans (by positivity)
    --> z : 0 ≤ w
    have r2 := sub_pos.2 r1
    --> r2 : 0 < 1 - ρ
    refine le_of_mul_le_mul_left ?_ (mul_pos r0 r2)
    --> ⊢ ρ * (1 - ρ) * (w * (u + r) ^ 2) ≤ ρ * (1 - ρ) * (A * u ^ 2 + N * r ^ 2)
    linear_combination ((1 - ρ) * u ^ 2) * h + (ρ * r ^ 2) * k + ((1 - ρ) * u - ρ * r) ^ 2 * z
  linear_combination this + c a0 he q + c b0 hf p + r ^ 2 * l
end HP
end
end

section
open MeasureTheory Finset Real
noncomputable section
namespace HP
open Numerics
structure Ok (g : ℕ) : Prop where
  F : Facts
  lt : g < 4
def Ok.f0 {g} (H : Ok g) := H.F.1
def Ok.f1 {g} (H : Ok g) := H.F.2.1 g H.lt
def Ok.f2 {g} (H : Ok g) := H.F.2.2.1 g H.lt
def Ok.f3 {g} (H : Ok g) := H.F.2.2.2.1 g H.lt
def Ok.f4 {g} (H : Ok g) := H.F.2.2.2.2.1 g H.lt
def Ok.f5 {g} (H : Ok g) := H.F.2.2.2.2.2.1 g H.lt
def Ok.f6 {g} (H : Ok g) := H.F.2.2.2.2.2.2.1 g H.lt
def Ok.f7 {g} (H : Ok g) := H.F.2.2.2.2.2.2.2.1 g H.lt
def Ok.f8 {g} (H : Ok g) := H.F.2.2.2.2.2.2.2.2.1
def Ok.f9 {g} (H : Ok g) := H.F.2.2.2.2.2.2.2.2.2.1
def Ok.f10 {g} (H : Ok g) := H.F.2.2.2.2.2.2.2.2.2.2.1
def Ok.f11 {g} (H : Ok g) := H.F.2.2.2.2.2.2.2.2.2.2.2.1
def Ok.f12 {g} (H : Ok g) := H.F.2.2.2.2.2.2.2.2.2.2.2.2.1
def Ok.f13 {g} (H : Ok g) := H.F.2.2.2.2.2.2.2.2.2.2.2.2.2.1 g H.lt
def Ok.f14 {g} (H : Ok g) := H.F.2.2.2.2.2.2.2.2.2.2.2.2.2.2.1
def Ok.f15 {g} (H : Ok g) := H.F.2.2.2.2.2.2.2.2.2.2.2.2.2.2.2.1 g H.lt
def Ok.f16 {g} (H : Ok g) := H.F.2.2.2.2.2.2.2.2.2.2.2.2.2.2.2.2.1 g H.lt
def Ok.f17 {g} (H : Ok g) := H.F.2.2.2.2.2.2.2.2.2.2.2.2.2.2.2.2.2.1 g H.lt
def Ok.f18 {g} (H : Ok g) := H.F.2.2.2.2.2.2.2.2.2.2.2.2.2.2.2.2.2.2.1 g H.lt
def Ok.f19 {g} (H : Ok g) := H.F.2.2.2.2.2.2.2.2.2.2.2.2.2.2.2.2.2.2.2.1 g H.lt
def Ok.f20 {g} (H : Ok g) := H.F.2.2.2.2.2.2.2.2.2.2.2.2.2.2.2.2.2.2.2.2.1 g H.lt
def Ok.f21 {g} (H : Ok g) := H.F.2.2.2.2.2.2.2.2.2.2.2.2.2.2.2.2.2.2.2.2.2.1 g H.lt
def Ok.f22 {g} (H : Ok g) := H.F.2.2.2.2.2.2.2.2.2.2.2.2.2.2.2.2.2.2.2.2.2.2.1 g H.lt
def Ok.f23 {g} (H : Ok g) := H.F.2.2.2.2.2.2.2.2.2.2.2.2.2.2.2.2.2.2.2.2.2.2.2.1 g H.lt
def Ok.f24 {g} (H : Ok g) := H.F.2.2.2.2.2.2.2.2.2.2.2.2.2.2.2.2.2.2.2.2.2.2.2.2.1 g H.lt
def Ok.f25 {g} (H : Ok g) := H.F.2.2.2.2.2.2.2.2.2.2.2.2.2.2.2.2.2.2.2.2.2.2.2.2.2.1 g H.lt
def Ok.f26 {g} (H : Ok g) := H.F.2.2.2.2.2.2.2.2.2.2.2.2.2.2.2.2.2.2.2.2.2.2.2.2.2.2.1 g H.lt
def Ok.f27 {g} (H : Ok g) := H.F.2.2.2.2.2.2.2.2.2.2.2.2.2.2.2.2.2.2.2.2.2.2.2.2.2.2.2.1 g H.lt
def Ok.f28 {g} (H : Ok g) := H.F.2.2.2.2.2.2.2.2.2.2.2.2.2.2.2.2.2.2.2.2.2.2.2.2.2.2.2.2.1 g H.lt
def Ok.f29 {g} (H : Ok g) := H.F.2.2.2.2.2.2.2.2.2.2.2.2.2.2.2.2.2.2.2.2.2.2.2.2.2.2.2.2.2.1 g H.lt
def Ok.f30 {g} (H : Ok g) := H.F.2.2.2.2.2.2.2.2.2.2.2.2.2.2.2.2.2.2.2.2.2.2.2.2.2.2.2.2.2.2.1 g H.lt
def Ok.f31 {g} (H : Ok g) := H.F.2.2.2.2.2.2.2.2.2.2.2.2.2.2.2.2.2.2.2.2.2.2.2.2.2.2.2.2.2.2.2.1 g H.lt
def ff (x p : ℕ) := lob (fn x p) (fa x p) (fc x p) (fz x p)
def pf (x i p : ℕ) := lob (fn x p) (pa x i p) (pcf x i p) (pzf x i p)
def ch (g s a : ℕ) := T3 fun d => ff (ax g d) (fid g d s a)
def Gj (g j : ℕ) := G (ja g j) (jz g j)
def pr (g j s a : ℕ) := ml (Gj g j) (ch g s a)
def bv (g e a : ℕ) := ch g 0 a + sg e • ch g 1 a
def pot (g n : ℕ) (w : ℕ → ℝ) (x : Space) := ∑ j ∈ range n, w j * (Gj g j x + Gj g (NJ + j) x)
def S0 := SS tau kS
def GR := GG NH hw hs
lemma z2 : 0 < 2 := by decide
lemma i2 : 1 < 2 := by decide
lemma Hs_ind_neg (s) (X : ℝ → ℝ) {l h} (k : l ≤ h) : Hs s X (fun x => ind l h (-1 * x)) = Hs s X (ind (-h) (-l)) := by
  have e (t) : FT (fun x => ind l h (-1 * x)) t = FT (ind (-h) (-l)) t := by
    rw [FT1, FT1]; refine integral_congr_ae ?_
    --> ⊢ (fun x => Complex.exp (-2 * ↑π * ↑x * ↑t * Complex.I) * ↑(ind l h (-1 * x))) =ᵐ[volume] fun x => Complex.exp (-2 * ↑π * ↑x * ↑t * Complex.I) * ↑(ind (-h) (-l) x)
    filter_upwards [Measure.ae_ne volume (-h), Measure.ae_ne volume (-l)] with x a b
    --> x : ℝ;  a : x ≠ -h;  b : x ≠ -l
    --> ⊢ Complex.exp (-2 * ↑π * ↑x * ↑t * Complex.I) * ↑(ind l h (-1 * x)) = Complex.exp (-2 * ↑π * ↑x * ↑t * Complex.I) * ↑(ind (-h) (-l) x)
    congr 2; simp only [ind, Set.indicator, Set.mem_Ioc, Pi.one_apply]; /-> ⊢ (if l < -1 * x ∧ -1 * x ≤ h then 1 else 0) = if -h < x ∧ x ≤ -l then 1 else 0 -/ grind
  simp only [Hs, hi, e]
def ms (s : ℕ) : V →ₗ[ℝ] V := if s = 0 then .id else mi
def bxc (g c : ℕ) := bx (xl g 0 c) (xh g 0 c)
def RD (g n : ℕ) := if n < M1 * 3 then ml (pot g NV (vc g (n % 3))) (ch g 0 (n / 3)) else bxc g (n - M1 * 3)
def bn (g e l : ℕ) := lc (l + 1) (Li g e l) (bv g e)
def GP (g e : ℕ) : V →ₗ[ℝ] V →ₗ[ℝ] ℝ := (1 / 2 : ℝ) • (GR + sg e • GR.compl₂ mi) - ∑ l ∈ range M, (LinearMap.mul ℝ ℝ).compl₁₂ (ip.flip (bn g e l)) (ip.flip (bn g e l))
lemma GP_def (g e u v) : GP g e u v = (GR u (ms 0 v) + sg e * GR u (ms 1 v)) / 2 - ∑ l ∈ range M, ip u (bn g e l) * ip v (bn g e l) := by
  simp [GP, ms]; /-> ⊢ 2⁻¹ * (GR u) v + 2⁻¹ * (sg e * (GR u) (mi v)) = ((GR u) v + sg e * (GR u) (mi v)) / 2 -/ ring
lemma GR_ms (s u v) : GR u (ms s v) = GR v (ms s u) := by
  unfold ms GR; split_ifs; exact GG_comm ..; /-> h✝ : ¬s = 0  ⊢ ((GG NH hw hs) u) (mi v) = ((GG NH hw hs) v) (mi u) -/ rw [GG_comm, GG_mi]
structure Rem (g e : ℕ) (r : V) : Prop where
  n : r ∈ Ni
  s : r ∈ Sy e
  o : ∀ a < M, S0 (bv g e a) r = 0
namespace Ok
variable {g : ℕ} (H : Ok g) {s t a b d i j e n c k m l : ℕ}
include H
lemma sizes : 0 < NV ∧ NV ≤ NS ∧ NJ = NS + K + K ∧ mp ≤ 70 ∧ mp ≤ M1 ∧ M1 ≤ M ∧ NP = 10 ∧ NP ≤ NE ∧ NR = NC * 64 ∧ 0 < NH ∧ 0 < NG := by have := H.f0; /-> this : 0 < NV ∧ NV ≤ NS ∧ NJ = NS + K + K ∧ mp ≤ 70 ∧ mp ≤ M1 ∧ M1 ≤ M ∧ NP = 10 ∧ NP ≤ NE ∧ NR = NC * 64 ∧ 0 < NH ∧ 0 < NG ∧ 0 < tau ∧ 0 < kS ∧ 0 < th ∧ 0 ≤ lam0 ∧ lam0 ≤ th * kS ∧ tau + 64 * eH 0 + 8 * eH 1 ≤ 1 / 2 ∧ 0 ≤ eH 0 ∧ 0 ≤ eH 1 -/ omega
lemma pos : 0 < tau ∧ 0 < kS ∧ 0 < th ∧ 0 ≤ lam0 ∧ lam0 ≤ th * kS ∧ tau + 64 * eH 0 + 8 * eH 1 ≤ 1 / 2 ∧ 0 ≤ eH 0 ∧ 0 ≤ eH 1 := H.f0.2.2.2.2.2.2.2.2.2.2.2
macro "om" : tactic => `(tactic| first | with_reducible assumption | (have := Ok.sizes (by with_reducible assumption); omega))
macro "◇" : term => `(by om)
lemma ffN (hs : s < 2) (ha : a < M) (d) (hd : d < 3) : N1 (ff (ax g d) (fid g d s a)) := lob_N (H.f1 d hd s hs a ha) ..
lemma ffB (hs : s < 2) (ha : a < M) : BI3 fun d => ff (ax g d) (fid g d s a) := fun d hd => (H.ffN hs ha d hd).b
lemma pa0 (hj : j < NJ + NJ) (hs : s < 2) (ha : a < M) (hd : d < 3) : 0 < pa (ax g d) (jid g d j) (fid g d s a) := by
  rw [pa, ((H.f3 j hj).2 d hd).1]; /-> ⊢ 0 < ja g j + fa (ax g d) (fid g d s a) -/ linarith [(H.f3 j hj).1, H.f1 d hd s hs a ha]
lemma pfB (hj : j < NJ + NJ) (hs : s < 2) (ha : a < M) : BI3 fun d => pf (ax g d) (jid g d j) (fid g d s a) := fun _ hd => (lob_N (H.pa0 hj hs ha hd) ..).b
lemma cb (hj : j < NJ + NJ) : CB (Gj g j) := G_cb (H.f3 j hj).1 _
lemma pr_eq (hj : j < NJ + NJ) (hs : s < 2) (ha : a < M) : pr g j s a = T3 fun d => pf (ax g d) (jid g d j) (fid g d s a) := by
  have e {d} (hd : d < 3) (x) : pf (ax g d) (jid g d j) (fid g d s a) x = g1 (ja g j) (jz g j d) x * ff (ax g d) (fid g d s a) x := by
    rw [jz, ← ((H.f3 j hj).2 d hd).1, ← ((H.f3 j hj).2 d hd).2]; /-> ⊢ … = g1 (ga (ax g d) (jid g d j)) (gu (ax g d) (jid g d j) / 10000) x * ff (ax g d) (fid g d s a) x -/ exact (congrFun (lob_mul (H.pa0 hj hs ha hd) ..) x).symm
  ext; rw [pr, ml_f (H.cb hj), ch, T3_f (H.ffB hs ha), T3_f (H.pfB hj hs ha)]; simp only [e h0, e h1, e h2, Gj, G]; /-> x✝ : Space  ⊢ (long) -/ ring
lemma mi_ch (ha : a < M) : mi (ch g 0 a) = ch g 1 a := mi_T3 (H.ffB z2 ha) (H.ffB i2 ha) fun d hd x => by
  --> ⊢ ff (ax g d) (fid g d 0 a) (sgd d * x) = ff (ax g d) (fid g d 1 a) x
  obtain ⟨p, q, r⟩ := H.f2 d hd a ha
  --> p : fa (ax g d) (fid g d 1 a) = fa (ax g d) (fid g d 0 a)
  --> q : fn (ax g d) (fid g d 1 a) = fn (ax g d) (fid g d 0 a)
  --> r : ∀ n < fn (ax g d) (fid g d 0 a), fc (ax g d) (fid g d 1 a) n = fc (ax g d) (fid g d 0 a) n ∧ fz (ax g d) (fid g d 1 a) n = sd d * fz (ax g d) (fid g d 0 a) n
  simp only [ff, lob, p, q]; refine sc fun n hn => ?_
  --> n : ℕ;  hn : n < fn (ax g d) (fid g d 0 a)
  --> ⊢ fc (ax g d) (fid g d 0 a) n * g1 (fa (ax g d) (fid g d 0 a)) (fz (ax g d) (fid g d 0 a) n) (sgd d * x) = fc (ax g d) (fid g d 1 a) n * g1 (fa (ax g d) (fid g d 0 a)) (fz (ax g d) (fid g d 1 a) n) x
  simp only [r n hn, g1, sd, sgd]; /-> ⊢ fc (ax g d) (fid g d 0 a) n * rexp (-(fa (ax g d) (fid g d 0 a) * ((if d < 2 then -1 else 1) * x - fz (ax g d) (fid g d 0 a) n) ^ 2)) = fc (ax g d) (fid g d 0 a) n * rexp (-(fa (ax g d) (fid g d 0 a) * (x - (if d < 2 then -1 else 1) * fz (ax g d) (fid g d 0 a) n) ^ 2)) -/ split_ifs <;> ring_nf
lemma Gσ (hj : j < NJ) (x) : Gj g j (σ x) = Gj g (NJ + j) x := by
  obtain ⟨p, q⟩ := H.f4 j hj
  --> p : ja g (NJ + j) = ja g j;  q : ∀ d < 3, ju g (NJ + j) d = sd d * ju g j d
  simp [Gj, G, jz, p, q, σ_ap, sd, sgd, g1]; /-> ⊢ rexp (-(ja g j * (-x.ofLp 0 - ju g j 0 / 10000) ^ 2)) * rexp (-(ja g j * (-x.ofLp 1 - ju g j 1 / 10000) ^ 2)) = rexp (-(ja g j * (x.ofLp 0 - -ju g j 0 / 10000) ^ 2)) * rexp (-(ja g j * (x.ofLp 1 - -ju g j 1 / 10000) ^ 2)) -/ ring_nf
lemma bvS (ha : a < M) (e) : bv g e a ∈ Sy e := by rw [bv, ← H.mi_ch ha]; /-> ⊢ ch g 0 a + sg e • mi (ch g 0 a) ∈ Sy e -/ exact sy_mem ..
lemma bvN (ha : a < M) (e) : bv g e a ∈ Ni := Ni.add_mem (T3_Ni (H.ffN z2 ha)) (Ni.smul_mem _ (T3_Ni (H.ffN i2 ha)))
lemma foldb (Q : V →ₗ[ℝ] V →ₗ[ℝ] ℝ) (i : ∀ u ∈ Ni, ∀ v ∈ Ni, Q (mi u) v = Q u (mi v)) (ha : a < M) (hb : b < M) (f : ℕ → ℝ)
    (h : ∀ s < 2, Q (ch g 0 a) (ch g s b) = f s) : Q (bv g e a) (bv g e b) = 2 * (f 0 + sg e * f 1) := by
  rw [bv, ← H.mi_ch ha, HP.fold (i (ch g 0 a) (T3_Ni (H.ffN z2 ha)) _ (H.bvN hb e)) (H.bvS hb e)]; /-> ⊢ 2 * (Q (ch g 0 a)) (bv g e b) = 2 * (f 0 + sg e * f 1) -/ simp [bv, h]
lemma o2_ok (hs : s < 2) (ha : a < M) (hb : b < M) (d) (hd : d < 3) : ∫ x, ff (ax g d) (fid g d 0 a) x * ff (ax g d) (fid g d s b) x = o2 g s a b d := by
  have p := H.f1 d hd 0 z2 a ha; have q := H.f1 d hd s hs b hb
  --> p : 0 < fa (ax g d) (fid g d 0 a);  q : 0 < fa (ax g d) (fid g d s b)
  refine (int_ss (fun _ => g1_bi p _) (fun _ => g1_bi q _) ..).trans ?_
  --> ⊢ ∑ i ∈ range (fn (ax g d) (fid g d 0 a)), ∑ j ∈ range (fn (ax g d) (fid g d s b)), fc (ax g d) (fid g d 0 a) i * fc (ax g d) (fid g d s b) j * ∫ (x : ℝ), g1 (fa (ax g d) (fid g d 0 a)) (fz (ax g d) (fid g d 0 a) i) x * g1 (fa (ax g d) (fid g d s b)) (fz (ax g d) (fid g d s b) j) x = o2 g s a b d
  simp only [g1_ov (add_pos p q)]; /-> ⊢ ∑ x ∈ range (fn (ax g d) (fid g d 0 a)), ∑ x_1 ∈ range (fn (ax g d) (fid g d s b)), fc (ax g d) (fid g d 0 a) x * fc (ax g d) (fid g d s b) x_1 * (√(π / (fa (ax g d) (fid g d 0 a) + fa (ax g d) (fid g d s b))) * g1 (fa (ax g d) (fid g d 0 a) * fa (ax g d) (fid g d s b) / (fa (ax g d) (fid g d 0 a) + fa (ax g d) (fid g d s b))) (fz (ax g d) (fid g d 0 a) x) (fz (ax g d) (fid g d s b) x_1)) = o2 g s a b d -/ rfl
lemma o3_ok (hs : s < 2) (ha : a < M) (hb : b < M) : ip (ch g 0 a) (ch g s b) = o3 g s a b := by
  rw [ch, ch, ip_T3 (H.ffB z2 ha) (H.ffB hs hb)]; /-> ⊢ ((∫ (x : ℝ), ff (ax g 0) (fid g 0 0 a) x * ff (ax g 0) (fid g 0 s b) x) * ∫ (x : ℝ), ff (ax g 1) (fid g 1 0 a) x * ff (ax g 1) (fid g 1 s b) x) * ∫ (x : ℝ), ff (ax g 2) (fid g 2 0 a) x * ff (ax g 2) (fid g 2 s b) x = o3 g s a b -/ simp only [H.o2_ok hs ha hb, h0, h1, h2, o3]
lemma Om_ok (ha : a < M) (hb : b < M) : ip (bv g e a) (bv g e b) = Om g e a b :=
  H.foldb ip (fun _ _ _ _ => ip_mi ..) ha hb (o3 g · a b) fun _ hs => H.o3_ok hs ha hb
lemma Sm_ok (ha : a < M) (hb : b < M) : S0 (bv g e a) (bv g e b) = Numerics.Sm g e a b :=
  H.foldb S0 (fun _ u _ v => by simp only [S0, SS_def, KK_mi u v, ip_mi]) ha hb (s3 g · a b) fun s hs => by
    --> ⊢ (S0 (ch g 0 a)) (ch g s b) = s3 g s a b
    rw [S0, SS_def, H.o3_ok hs ha hb, ch, ch, KK_T3 (H.ffN z2 ha) (H.ffN hs hb) _ (k2 g s a b) (H.o2_ok hs ha hb), s3]
    --> ⊢ ∀ d < 3, ∫ (x : ℝ), deriv (ff (ax g d) (fid g d 0 a)) x * deriv (ff (ax g d) (fid g d s b)) x = k2 g s a b d
    intro d hd
    --> d : ℕ;  hd : d < 3
    have p := H.f1 d hd 0 z2 a ha; have q := H.f1 d hd s hs b hb
    --> p : 0 < fa (ax g d) (fid g d 0 a);  q : 0 < fa (ax g d) (fid g d s b)
    simp only [ff, lob_d]
    --> ⊢ ∫ (x : ℝ), (∑ i ∈ range (fn (ax g d) (fid g d 0 a)), fc (ax g d) (fid g d 0 a) i * g1' (fa (ax g d) (fid g d 0 a)) (fz (ax g d) (fid g d 0 a) i) x) * ∑ i ∈ range (fn (ax g d) (fid g d s b)), fc (ax g d) (fid g d s b) i * g1' (fa (ax g d) (fid g d s b)) (fz (ax g d) (fid g d s b) i) x = k2 g s a b d
    refine (int_ss (fun _ => g1'_bi p _) (fun _ => g1'_bi q _) ..).trans ?_
    --> ⊢ ∑ i ∈ range (fn (ax g d) (fid g d 0 a)), ∑ j ∈ range (fn (ax g d) (fid g d s b)), fc (ax g d) (fid g d 0 a) i * fc (ax g d) (fid g d s b) j * ∫ (x : ℝ), … * g1' (fa (ax g d) (fid g d s b)) (fz (ax g d) (fid g d s b) j) x = k2 g s a b d
    simp only [g1_kin (add_pos p q)]; /-> ⊢ ∑ x ∈ range (fn (ax g d) (fid g d 0 a)), ∑ x_1 ∈ range (fn (ax g d) (fid g d s b)), fc (ax g d) (fid g d 0 a) x * fc (ax g d) (fid g d s b) x_1 * -(√(π / (fa (ax g d) (fid g d 0 a) + fa (ax g d) (fid g d s b))) * g1'' (fa (ax g d) (fid g d 0 a) * fa (ax g d) (fid g d s b) / (fa (ax g d) (fid g d 0 a) + fa (ax g d) (fid g d s b))) (fz (ax g d) (fid g d 0 a) x) (fz (ax g d) (fid g d s b) x_1)) = k2 g s a b d -/ rfl
lemma t3_ok (hj : j < NJ + NJ) (hs : s < 2) (ha : a < M) (ht : t < 2) (hb : b < M) : ip (pr g j s a) (ch g t b) = t3 g j s a t b := by
  have e {d} (hd : d < 3) : ∫ x, pf (ax g d) (jid g d j) (fid g d s a) x * ff (ax g d) (fid g d t b) x = tri (ax g d) (jid g d j) (fid g d s a) (fid g d t b) := by
    rw [← Complex.ofReal_inj, ← Hs_0 (H.pfB hj hs ha d hd) (H.ffB ht hb d hd)]
    --> ⊢ Hs 0 ((fun d => pf (ax g d) (jid g d j) (fid g d s a)) d) ((fun d => ff (ax g d) (fid g d t b)) d) = ↑(tri (ax g d) (jid g d j) (fid g d s a) (fid g d t b))
    refine (Hs_ll le_rfl (H.pa0 hj hs ha hd) (H.f1 d hd t ht b hb) ..).trans ?_
    --> ⊢ ↑(hll 0 (fn (ax g d) (fid g d s a)) (pa (ax g d) (jid g d j) (fid g d s a)) (pcf (ax g d) (jid g d j) (fid g d s a)) (pzf (ax g d) (jid g d j) (fid g d s a)) (fn (ax g d) (fid g d t b)) (fa (ax g d) (fid g d t b)) (fc (ax g d) (fid g d t b)) (fz (ax g d) (fid g d t b))) = …
    simp only [hll, mul_zero, zero_mul, add_zero]; rfl
  rw [H.pr_eq hj hs ha, ch, ip_T3 (H.pfB hj hs ha) (H.ffB ht hb), e h0, e h1, e h2]; /-> ⊢ tri (ax g 0) (jid g 0 j) (fid g 0 s a) (fid g 0 t b) * tri (ax g 1) (jid g 1 j) (fid g 1 s a) (fid g 1 t b) * tri (ax g 2) (jid g 2 j) (fid g 2 s a) (fid g 2 t b) = t3 g j s a t b -/ rfl
lemma pcb (h : n ≤ NJ) (w) : CB (pot g n w) := CB.sum fun j _ => (CB.const _).mul ((H.cb ◇).add (H.cb ◇))
lemma potσ (h : n ≤ NJ) (w x) : pot g n w (σ x) = pot g n w x := sc fun j hj => by
  --> ⊢ w j * (Gj g j (σ x) + Gj g (NJ + j) (σ x)) = w j * (Gj g j x + Gj g (NJ + j) x)
  simp only [← H.Gσ (hj.trans_le h), σσ]; /-> ⊢ w j * (Gj g j (σ x) + Gj g j x) = w j * (Gj g j x + Gj g j (σ x)) -/ ring
lemma pot_ch (h : n ≤ NJ) (w s a) : ml (pot g n w) (ch g s a) = lc n w fun j => pr g j s a + pr g (NJ + j) s a := by
  ext; rw [ml_f (H.pcb h w), pot, lc, V.sum, sum_mul]; refine sc fun j _ => ?_
  --> x✝¹ : Space;  j : ℕ;  x✝ : j < n
  --> ⊢ w j * (Gj g j x✝¹ + Gj g (NJ + j) x✝¹) * ↑(ch g s a) x✝¹ = ↑(w j • (pr g j s a + pr g (NJ + j) s a)) x✝¹
  rw [V.smul, V.add, pr, pr, ml_f (H.cb ◇), ml_f (H.cb ◇)]; /-> ⊢ … = w j * (Gj g j x✝¹ * ↑(ch g s a) x✝¹ + Gj g (NJ + j) x✝¹ * ↑(ch g s a) x✝¹) -/ ring
lemma pot_mi (h : n ≤ NJ) (w) : HP.Inv (ip ∘ₗ ml (pot g n w)) := fun u v => by
  --> ⊢ ((ip ∘ₗ ml (pot g n w)) (mi u)) v = ((ip ∘ₗ ml (pot g n w)) u) (mi v)
  simp [← ml_mi (H.pcb h w) (H.pcb h w) (H.potσ h w), ip_mi]
lemma pot_t3 (h : n ≤ NJ) (w) (hs : s < 2) (ha : a < M) (hb : b < M) :
    ip (ml (pot g n w) (ch g 0 a)) (ch g s b) = ∑ j ∈ range n, w j * (t3 g j 0 a s b + t3 g (NJ + j) 0 a s b) := by
  rw [H.pot_ch h, lc_l]; /-> ⊢ ∑ i ∈ range n, w i * (ip (pr g i 0 a + pr g (NJ + i) 0 a)) (ch g s b) = … -/ exact sc fun j _ => by rw [ip.map_add₂, H.t3_ok ◇ z2 ha hs hb, H.t3_ok ◇ z2 ha hs hb]
omit H in
lemma dbl (w f : ℕ → ℝ) : ∑ j ∈ range NJ, w j * (f j + f (NJ + j)) = ∑ j ∈ range (NJ + NJ), w (j % NJ) * f j := by
  rw [sum_range_add, ← sum_add_distrib]; /-> ⊢ ∑ j ∈ range NJ, w j * (f j + f (NJ + j)) = ∑ x ∈ range NJ, (w (x % NJ) * f x + w ((NJ + x) % NJ) * f (NJ + x)) -/ exact sc fun j h => by simp [Nat.mod_eq_of_lt h, mul_add]
lemma nest (hl : l < 2) (w X Y Z : ℕ → ℝ) (z : ∀ j, l = 0 ∧ NS ≤ j → w j = 0) : ∑ j ∈ range (NJ + NJ), X (jid g 0 j) * (Y (jid g 1 j) * (Z (jid g 2 j) * w (j % NJ))) =
    ∑ i ∈ range (nid g l 0), X i * ∑ c ∈ range (cn1 g l i), Y (col g l i c) * ∑ n ∈ range (cn2 g l i c), Z (jid g 2 (lst g l i c n)) * w (lst g l i c n % NJ) := by
  obtain ⟨p, q⟩ := H.f18 l hl
  --> p : ∀ i < nid g l 0, ∀ c < cn1 g l i, ∀ n < cn2 g l i c, lst g l i c n < NJ + NJ ∧ jid g 0 (lst g l i c n) = i ∧ jid g 1 (lst g l i c n) = col g l i c ∧ pc g l (lst g l i c n) = c ∧ pn g l (lst g l i c n) = n
  --> q : ∀ j < NJ + NJ, l = 0 ∧ NS ≤ j % NJ ∨ jid g 0 j < nid g l 0 ∧ pc g l j < cn1 g l (jid g 0 j) ∧ pn g l j < cn2 g l (jid g 0 j) (pc g l j) ∧ lst g l (jid g 0 j) (pc g l j) (pn g l j) = j
  rw [csr (a := jid g 0) (b := pc g l) (d := pn g l) (l := lst g l) (c1 := cn1 g l) (c2 := cn2 g l) (I := nid g l 0) _ (fun i a c b n d => by simp [p i a c b n d]) fun j hj => (q j hj).imp_left fun h => by simp [z _ h]]
  --> ⊢ ∑ i ∈ range (nid g l 0), ∑ c ∈ range (cn1 g l i), ∑ n ∈ range (cn2 g l i c), X (jid g 0 (lst g l i c n)) * (Y (jid g 1 (lst g l i c n)) * (Z (jid g 2 (lst g l i c n)) * w (lst g l i c n % NJ))) = …
  simp only [mul_sum]; /-> ⊢ … = ∑ x ∈ range (nid g l 0), ∑ x_1 ∈ range (cn1 g l x), ∑ i ∈ range (cn2 g l x x_1), X x * (Y (col g l x x_1) * (Z (jid g 2 (lst g l x x_1 i)) * w (lst g l x x_1 i % NJ))) -/ exact sc fun i a => sc fun c b => sc fun n d => by simp only [p i a c b n d]
lemma W3_ok (t) (ha : a < M) (hb : b < M) : (ip ∘ₗ ml (pot g NJ (Wt g t))) (bv g e a) (bv g e b) = 2 * (W3 g t 0 a b + sg e * W3 g t 1 a b) :=
  H.foldb _ (fun _ _ _ _ => H.pot_mi le_rfl _ _ _) ha hb (W3 g t · a b) fun s hs => (H.pot_t3 le_rfl _ hs ha hb).trans <| (dbl _ (t3 g · 0 a s b)).trans <|
    Eq.trans (sc fun _ _ => by rw [t3]; ring) (H.nest i2 (Wt g t) (TT0 g (fid g 0 0 a) (fid g 0 s b)) (TT1 (fid g 1 0 a) (fid g 1 s b)) (TT2 g (fid g 2 0 a) (fid g 2 s b)) (by simp))
lemma Am_ok (ha : a < M) (hb : b < M) : (ip ∘ₗ ml (pot g NS (A2 g))) (bv g e a) (bv g e b) = Am g e a b :=
  H.foldb _ (fun _ _ _ _ => H.pot_mi ◇ _ _ _) ha hb (W6 g · a b) fun _ hs => H.pot_t3 ◇ _ hs ha hb
lemma GR3 {X Y} (p : BI3 X) (q : BI3 Y) (f : ℕ → ℕ → ℝ) (h : ∀ m, 0 ≤ Numerics.hs m → ∀ d < 3, Hs (Numerics.hs m) (X d) (Y d) = f d m) :
    GR (T3 X) (T3 Y) = ∑ m ∈ range NH, hw m * (f 0 m * f 1 m * f 2 m) := by
  rw [GR, GG_def]; refine sc fun m hm => ?_
  --> m : ℕ;  hm : m < NH  ⊢ hw m * (Hs |hs m| ↑(T3 X) ↑(T3 Y)).re = hw m * (f 0 m * f 1 m * f 2 m)
  have z := (H.f10.1 m hm).2
  --> z : 0 ≤ hs m
  rw [abs_of_nonneg z, Hs_T3 p q]; /-> ⊢ hw m * (Hs (hs m) (X 0) (Y 0) * Hs (hs m) (X 1) (Y 1) * Hs (hs m) (X 2) (Y 2)).re = hw m * (f 0 m * f 1 m * f 2 m) -/ simp [h m z]
lemma GRp (hi : i < NJ + NJ) (hs : s < 2) (ha : a < M) (hj : j < NJ + NJ) (ht : t < 2) (hb : b < M) (w : ℕ → ℕ) :
    GR (pr g i s a) (pr g j t b) = ∑ m ∈ range NH, hw m * (let f (d) := if w d = 0 then heat (ax g d) (jid g d i) (fid g d s a) (jid g d j) (fid g d t b) m else heat (ax g d) (jid g d j) (fid g d t b) (jid g d i) (fid g d s a) m; f 0 * f 1 * f 2) := by
  rw [H.pr_eq hi hs ha, H.pr_eq hj ht hb]
  --> ⊢ (GR (T3 fun d => pf (ax g d) (jid g d i) (fid g d s a))) (T3 fun d => pf (ax g d) (jid g d j) (fid g d t b)) = …
  refine H.GR3 (H.pfB hi hs ha) (H.pfB hj ht hb) (fun d m => if w d = 0 then heat (ax g d) (jid g d i) (fid g d s a) (jid g d j) (fid g d t b) m else heat (ax g d) (jid g d j) (fid g d t b) (jid g d i) (fid g d s a) m) fun m z d hd => ?_
  --> m : ℕ;  z : 0 ≤ Numerics.hs m;  d : ℕ;  hd : d < 3
  --> ⊢ Hs (Numerics.hs m) (pf (ax g d) (jid g d i) (fid g d s a)) (pf (ax g d) (jid g d j) (fid g d t b)) = ↑(if w d = 0 then … else …)
  split_ifs
  --> h✝ : w d = 0  ⊢ … = ↑(heat (ax g d) (jid g d i) (fid g d s a) (jid g d j) (fid g d t b) m)
  · exact Hs_ll z (H.pa0 hi hs ha hd) (H.pa0 hj ht hb hd) ..
  --> h✝ : ¬w d = 0  ⊢ … = ↑(heat (ax g d) (jid g d j) (fid g d t b) (jid g d i) (fid g d s a) m)
  · rw [Hs_comm, pf, pf, Hs_ll z (H.pa0 hj ht hb hd) (H.pa0 hi hs ha hd)]; /-> ⊢ (starRingEnd ℂ) ↑(hll (Numerics.hs m) (fn (ax g d) (fid g d t b)) (pa (ax g d) (jid g d j) (fid g d t b)) (pcf (ax g d) (jid g d j) (fid g d t b)) (pzf (ax g d) (jid g d j) (fid g d t b)) (fn (ax g d) (fid g d s a)) (pa (ax g d) (jid g d i) (fid g d s a)) (pcf (ax g d) (jid g d i) (fid g d s a)) (pzf (ax g d) (jid g d i) (fid g d s a))) = … -/ exact Complex.conj_ofReal _
omit H in
lemma hy_eq : hy (ax g 0) m = 1 ∧ hy (ax g 1) m = hw m ∧ hy (ax g 2) m = 1 := by simp [hy, ax]
lemma vv_ok (hi : i < NJ + NJ) (hj : j < NJ + NJ) (hs : s < 2) (ha : a < M1) (hb : b < a + 1) : GR (pr g i 0 a) (pr g j s b) = vv g s a b i j := by
  rw [H.GRp hi z2 ◇ hj hs ◇ (swp g · s a b)]; refine sc fun m _ => ?_
  --> m : ℕ;  x✝ : m < NH
  --> ⊢ (hw m * have f := fun d => if swp g d s a b = 0 then heat (ax g d) (jid g d i) (fid g d 0 a) (jid g d j) (fid g d s b) m else heat (ax g d) (jid g d j) (fid g d s b) (jid g d i) (fid g d 0 a) m; f 0 * f 1 * f 2) = HV0 g (slot g 0 s a b) (js g 0 s a b i j) (js g 0 s a b j i) m * HV1 (slot g 1 s a b) (js g 1 s a b i j) (js g 1 s a b j i) m * HV2 g (slot g 2 s a b) (js g 2 s a b i j) (js g 2 s a b j i) m
  extract_lets f
  --> f : ℕ → ℝ  ⊢ hw m * (f 0 * f 1 * f 2) = …
  have e {d} (hd : d < 3) : f d = heat (ax g d) (js g d s a b i j) (key (ax g d) (slot g d s a b) 0) (js g d s a b j i) (key (ax g d) (slot g d s a b) 1) m := by
    obtain ⟨p, q⟩ := H.f29 d hd s hs a ha b hb
    --> p : swp g d s a b < 2
    --> q : key (ax g d) (slot g d s a b) (swp g d s a b) = fid g d 0 a ∧ key (ax g d) (slot g d s a b) (1 - swp g d s a b) = fid g d s b
    simp only [f, js, ← q.1, ← q.2]; interval_cases swp g d s a b <;> rfl
  simp only [e h0, e h1, e h2, HV0, HV1, HV2, hy_eq, show ax 0 1 = ax g 1 from rfl]; ring
lemma ms_pr (hj : j < NJ) (hs : s < 2) (ht : t < 2) (hb : b < M) : ms s (pr g j t b) = pr g (s * NJ + j) ((t + s) % 2) b := by
  interval_cases s <;> interval_cases t <;> simp [ms, pr, ml_mi (H.cb ◇) (H.cb ◇) (H.Gσ hj), ← H.mi_ch hb]
lemma gk_ok (hk : k < K) (he : e < 2) (hs : s < 2) (ha : a < M) (ht : t < 2) (hb : b < M) : GR (pr g (NS + k) s a) (ms e (pr g (NS + k) t b)) = gk g k e s a t b := by
  rw [H.ms_pr ◇ he ht hb, H.GRp ◇ hs ha (by interval_cases e <;> om) ◇ hb fun _ => 0]; refine sc fun m _ => ?_
  --> m : ℕ;  x✝ : m < NH  ⊢ (long)
  simp only [HS0, HS1, HS2, hy_eq, show ax 0 1 = ax g 1 from rfl, H.f25 k hk, h0, h1, h2, he, z2, if_true, zero_mul, zero_add]; ring
lemma lh (hc : c < nodes g + 1) (d) (hd : d < 3) : xl g 0 c d < xh g 0 c d := (H.f19 c hc d hd).1
lemma Bn (hc : c < B g) : c < nodes g + 1 := by have := H.f21.1; /-> this : B g ≤ nodes g -/ omega
lemma GRb {X} (p : BI3 X) (hs : s < 2) (hc : c < B g) (f : ℕ → ℕ → ℝ)
    (h : ∀ m, 0 ≤ Numerics.hs m → ∀ d < 3, xl g s c d ≤ xh g s c d → Hs (Numerics.hs m) (X d) (ind (xl g s c d) (xh g s c d)) = f d m) :
    GR (T3 X) (ms s (bxc g c)) = ∑ m ∈ range NH, hw m * (f 0 m * f 1 m * f 2 m) := by
  interval_cases s
  --> hs : 0 < 2
  --> h : ∀ (m : ℕ), 0 ≤ Numerics.hs m → ∀ d < 3, xl g 0 c d ≤ xh g 0 c d → Hs (Numerics.hs m) (X d) (ind (xl g 0 c d) (xh g 0 c d)) = ↑(f d m)
  --> ⊢ (GR (T3 X)) ((ms 0) (bxc g c)) = ∑ m ∈ range NH, hw m * (f 0 m * f 1 m * f 2 m)
  · exact H.GR3 p (fun _ _ => ind_bi ..) f fun m z d hd => h m z d hd (H.lh (H.Bn hc) d hd).le
  --> hs : 1 < 2
  --> h : ∀ (m : ℕ), 0 ≤ Numerics.hs m → ∀ d < 3, xl g 1 c d ≤ xh g 1 c d → Hs (Numerics.hs m) (X d) (ind (xl g 1 c d) (xh g 1 c d)) = ↑(f d m)
  --> ⊢ (GR (T3 X)) ((ms 1) (bxc g c)) = ∑ m ∈ range NH, hw m * (f 0 m * f 1 m * f 2 m)
  have q : BI3 fun d x => ind (xl g 0 c d) (xh g 0 c d) (sgd d * x) := fun d _ =>
    ⟨(ind_bi _ _).1.comp_mul_left' (by unfold sgd; split_ifs <;> simp), (ind_bi _ _).2.imp fun _ h _ => h _⟩
  rw [show ms 1 (bxc g c) = _ from mi_T3 (fun _ _ => ind_bi ..) q fun _ _ _ => rfl]
  --> ⊢ (GR (T3 X)) (T3 fun d x => ind (xl g 0 c d) (xh g 0 c d) (sgd d * x)) = …
  refine H.GR3 p q f fun m z d hd => ?_
  --> m : ℕ;  z : 0 ≤ Numerics.hs m;  d : ℕ;  hd : d < 3
  --> ⊢ (Hs (Numerics.hs m) (X d) fun x => ind (xl g 0 c d) (xh g 0 c d) (sgd d * x)) = ↑(f d m)
  obtain ⟨a, b, e⟩ := H.f19 c (H.Bn hc) d hd
  --> a : xl g 0 c d < xh g 0 c d;  b : xl g 1 c d = if d < 2 then -xh g 0 c d else xl g 0 c d
  --> e : xh g 1 c d = if d < 2 then -xl g 0 c d else xh g 0 c d
  have := h m z d hd; rw [b, e] at this; unfold sgd
  --> this : ((if d < 2 then -xh g 0 c d else xl g 0 c d) ≤ if d < 2 then -xl g 0 c d else xh g 0 c d) → Hs (Numerics.hs m) (X d) (ind (if d < 2 then -xh g 0 c d else xl g 0 c d) (if d < 2 then -xl g 0 c d else xh g 0 c d)) = ↑(f d m)
  --> ⊢ (Hs (Numerics.hs m) (X d) fun x => ind (xl g 0 c d) (xh g 0 c d) ((if d < 2 then -1 else 1) * x)) = ↑(f d m)
  split_ifs at this ⊢
  --> h✝ : d < 2
  --> this : -xh g 0 c d ≤ -xl g 0 c d → Hs (Numerics.hs m) (X d) (ind (-xh g 0 c d) (-xl g 0 c d)) = ↑(f d m)
  --> ⊢ (Hs (Numerics.hs m) (X d) fun x => ind (xl g 0 c d) (xh g 0 c d) (-1 * x)) = ↑(f d m)
  · rw [Hs_ind_neg _ _ a.le]; /-> ⊢ Hs (Numerics.hs m) (X d) (ind (-xh g 0 c d) (-xl g 0 c d)) = ↑(f d m) -/ exact this (by linarith)
  --> h✝ : ¬d < 2
  --> this : xl g 0 c d ≤ xh g 0 c d → Hs (Numerics.hs m) (X d) (ind (xl g 0 c d) (xh g 0 c d)) = ↑(f d m)
  --> ⊢ (Hs (Numerics.hs m) (X d) fun x => ind (xl g 0 c d) (xh g 0 c d) (1 * x)) = ↑(f d m)
  · simpa using this a.le
lemma vb_ok (hj : j < NJ + NJ) (hs : s < 2) (ha : a < M) (hc : c < B g) : GR (pr g j 0 a) (ms s (bxc g c)) = vb g s c a j := by
  rw [H.pr_eq hj z2 ha, H.GRb (H.pfB hj z2 ha) hs hc (fun d m => cuv (ax g d) (jid g d j) (fid g d 0 a) (bh g s c d) m - cuv (ax g d) (jid g d j) (fid g d 0 a) (bl g s c d) m)
    fun m z d hd l => Hs_li z (H.pa0 hj z2 ha hd) l ..]
  --> ⊢ ∑ m ∈ range NH, hw m * ((cuv (ax g 0) (jid g 0 j) (fid g 0 0 a) (bh g s c 0) m - cuv (ax g 0) (jid g 0 j) (fid g 0 0 a) (bl g s c 0) m) * (cuv (ax g 1) (jid g 1 j) (fid g 1 0 a) (bh g s c 1) m - cuv (ax g 1) (jid g 1 j) (fid g 1 0 a) (bl g s c 1) m) * (cuv (ax g 2) (jid g 2 j) (fid g 2 0 a) (bh g s c 2) m - cuv (ax g 2) (jid g 2 j) (fid g 2 0 a) (bl g s c 2) m)) = vb g s c a j
  refine sc fun m _ => ?_
  --> m : ℕ;  x✝ : m < NH
  --> ⊢ … = (EV0 g (bh g s c 0) (fid g 0 0 a) (jid g 0 j) m - EV0 g (bl g s c 0) (fid g 0 0 a) (jid g 0 j) m) * (EV1 (bh g s c 1) (fid g 1 0 a) (jid g 1 j) m - EV1 (bl g s c 1) (fid g 1 0 a) (jid g 1 j) m) * (EV2 g (bh g s c 2) (fid g 2 0 a) (jid g 2 j) m - EV2 g (bl g s c 2) (fid g 2 0 a) (jid g 2 j) m)
  simp only [EV0, EV1, EV2, hy_eq, show ax 0 1 = ax g 1 from rfl]; /-> ⊢ … = (1 * cuv (ax g 0) (jid g 0 j) (fid g 0 0 a) (bh g s c 0) m - 1 * cuv (ax g 0) (jid g 0 j) (fid g 0 0 a) (bl g s c 0) m) * (hw m * cuv (ax g 1) (jid g 1 j) (fid g 1 0 a) (bh g s c 1) m - hw m * cuv (ax g 1) (jid g 1 j) (fid g 1 0 a) (bl g s c 1) m) * (1 * cuv (ax g 2) (jid g 2 j) (fid g 2 0 a) (bh g s c 2) m - 1 * cuv (ax g 2) (jid g 2 j) (fid g 2 0 a) (bl g s c 2) m) -/ ring
lemma G0_ok (hs : s < 2) (hn : n < M1 * 3 + B g) (hl : ¬n < l) : GR (RD g n) (ms s (RD g l)) = G0 g s n l := by
  have v : NV ≤ NJ := ◇
  rw [G0, if_neg hl, RD, RD]; split_ifs with p q q
  --> p : n < M1 * 3;  q : l < M1 * 3
  --> ⊢ (GR ((ml (pot g NV (vc g (n % 3)))) (ch g 0 (n / 3)))) ((ms s) ((ml (pot g NV (vc g (l % 3)))) (ch g 0 (l / 3)))) = ∑ i ∈ range NV, vc g (n % 3) i * ∑ j ∈ range NV, vc g (l % 3) j * vv2 g s (n / 3) (l / 3) i j
  · have e (w) : ms s (ml (pot g NV w) (ch g 0 (l / 3))) = ml (pot g NV w) (ch g s (l / 3)) := by
      interval_cases s; rfl; rw [← H.mi_ch ◇]; /-> hs : 1 < 2  ⊢ (ms 1) ((ml (pot g NV w)) (ch g 0 (l / 3))) = (ml (pot g NV w)) (mi (ch g 0 (l / 3))) -/ exact ml_mi (H.pcb v w) (H.pcb v w) (H.potσ v w) _
    rw [e, H.pot_ch v, H.pot_ch v]; rw [lc_l]; refine sc fun i _ => congrArg _ ?_
    --> i : ℕ;  x✝ : i < NV
    --> ⊢ (GR (pr g i 0 (n / 3) + pr g (NJ + i) 0 (n / 3))) (lc NV (vc g (l % 3)) fun j => pr g j s (l / 3) + pr g (NJ + j) s (l / 3)) = …
    rw [lc_r]; refine sc fun j _ => (mul_comm _ _).trans (congrArg _ ?_)
    --> j : ℕ;  x✝ : j < NV  ⊢ … (pr g j s (l / 3) + pr g (NJ + j) s (l / 3)) = vv2 g s (n / 3) (l / 3) i j
    rw [vv2, if_neg ◇, GR.map_add₂, map_add, map_add]; /-> ⊢ (GR (pr g i 0 (n / 3))) (pr g j s (l / 3)) + (GR (pr g i 0 (n / 3))) (pr g (NJ + j) s (l / 3)) + ((GR (pr g (NJ + i) 0 (n / 3))) (pr g j s (l / 3)) + (GR (pr g (NJ + i) 0 (n / 3))) (pr g (NJ + j) s (l / 3))) = vv g s (n / 3) (l / 3) i j + vv g s (n / 3) (l / 3) i (NJ + j) + (vv g s (n / 3) (l / 3) (NJ + i) j + vv g s (n / 3) (l / 3) (NJ + i) (NJ + j)) -/ iterate 4 rw [H.vv_ok ◇ ◇ hs ◇ ◇]
  --> p : n < M1 * 3;  q : ¬l < M1 * 3
  --> ⊢ (GR ((ml (pot g NV (vc g (n % 3)))) (ch g 0 (n / 3)))) ((ms s) (bxc g (l - M1 * 3))) = ∑ i ∈ range NV, vc g (n % 3) i * ∑ j ∈ range NV, vc g (l % 3) j * vv2 g s (n / 3) (l / 3) i j
  · omega
  --> p : ¬n < M1 * 3;  q : l < M1 * 3
  --> ⊢ (GR (bxc g (n - M1 * 3))) ((ms s) ((ml (pot g NV (vc g (l % 3)))) (ch g 0 (l / 3)))) = ∑ j ∈ range NV, vc g (l % 3) j * vb2 g s (n - M1 * 3) (l / 3) j
  · rw [GR_ms, H.pot_ch v, lc_l]; /-> ⊢ ∑ i ∈ range NV, vc g (l % 3) i * (GR (pr g i 0 (l / 3) + pr g (NJ + i) 0 (l / 3))) ((ms s) (bxc g (n - M1 * 3))) = … -/ exact sc fun j _ => by rw [GR.map_add₂, H.vb_ok ◇ hs ◇ ◇, H.vb_ok ◇ hs ◇ ◇, vb2]
  --> p : ¬n < M1 * 3;  q : ¬l < M1 * 3
  --> ⊢ (GR (bxc g (n - M1 * 3))) ((ms s) (bxc g (l - M1 * 3))) = cc g s (n - M1 * 3) (l - M1 * 3)
  · exact H.GRb (fun _ _ => ind_bi ..) hs ◇ _ fun m z d hd l => Hs_ii z (H.lh (H.Bn ◇) d hd).le l
lemma R0_ok (hs : s < 2) (hn : n < M1 * 3 + B g) (hb : b < M) : ip (RD g n) (ch g s b) = R0 g s n b := by
  rw [RD, R0]; split_ifs; /-> h✝ : n < M1 * 3  ⊢ (ip ((ml (pot g NV (vc g (n % 3)))) (ch g 0 (n / 3)))) (ch g s b) = ∑ j ∈ range NV, vc g (n % 3) j * (t3 g j 0 (n / 3) s b + t3 g (NJ + j) 0 (n / 3) s b) -/ exact H.pot_t3 ◇ _ hs ◇ hb
  --> h✝ : ¬n < M1 * 3
  --> ⊢ (ip (bxc g (n - M1 * 3))) (ch g s b) = (cuf (ax g 0) (fid g 0 s b) (bh g 0 (n - M1 * 3) 0) - cuf (ax g 0) (fid g 0 s b) (bl g 0 (n - M1 * 3) 0)) * (cuf (ax g 1) (fid g 1 s b) (bh g 0 (n - M1 * 3) 1) - cuf (ax g 1) (fid g 1 s b) (bl g 0 (n - M1 * 3) 1)) * (cuf (ax g 2) (fid g 2 s b) (bh g 0 (n - M1 * 3) 2) - cuf (ax g 2) (fid g 2 s b) (bl g 0 (n - M1 * 3) 2))
  have l := H.lh (H.Bn (c := n - M1 * 3) ◇)
  --> l : ∀ d < 3, xl g 0 (n - M1 * 3) d < xh g 0 (n - M1 * 3) d
  have e {x p i j} (h : 0 < fa x p) (k : pts x i < pts x j) : ∫ y, ff x p y * ind (pts x i) (pts x j) y = cuf x p j - cuf x p i := by
    rw [← Complex.ofReal_inj, ff, ← Hs_0 (lob_N h ..).b (ind_bi ..), Hs_li le_rfl h k.le]; /-> ⊢ ↑(cum 0 (fn x p) (fa x p) (fc x p) (fz x p) (pts x j) - cum 0 (fn x p) (fa x p) (fc x p) (fz x p) (pts x i)) = ↑(cuf x p j - cuf x p i) -/ simp only [cum, cuf, mul_zero, add_zero, div_one]
  have e (d) (hd : d < 3) := e (H.f1 d hd s hs b hb) (l d hd)
  --> e : ∀ d < 3, ∫ (y : ℝ), ff (ax g d) (fid g d s b) y * ind (pts (ax g d) (bl g 0 (n - M1 * 3) d)) (pts (ax g d) (bh g 0 (n - M1 * 3) d)) y = cuf (ax g d) (fid g d s b) (bh g 0 (n - M1 * 3) d) - cuf (ax g d) (fid g d s b) (bl g 0 (n - M1 * 3) d)
  rw [ip_comm, ← e 0 h0, ← e 1 h1, ← e 2 h2]; exact ip_T3 (H.ffB hs hb) fun _ _ => ind_bi ..
lemma Gp_ok (e n) (hn : n < M1 * 3 + B g) (l) (hl : l < M1 * 3 + B g) : GP g e (RD g n) (RD g l) = Gp g e n l := by
  have r {n b} (hn : n < M1 * 3 + B g) (hb : b < M) : ip (RD g n) (bn g e b) = R3 g e n b :=
    (lc_r ..).trans (sc fun a _ => by rw [bv, map_add, map_smul, H.R0_ok z2 hn ◇, H.R0_ok i2 hn ◇]; /-> hn✝ : n✝ < M1 * 3 + B g;  b : ℕ;  hb : b < M;  a : ℕ;  x✝ : a < b + 1  ⊢ (R0 g 0 n a + sg e • R0 g 1 n a) * Li g e b a = R2 g e n a * Li g e b a -/ rfl)
  have k {n l} (hn : n < M1 * 3 + B g) (h : ¬n < l) : GP g e (RD g n) (RD g l) = G1 g e n l := by
    rw [GP_def, G1, if_neg h, H.G0_ok z2 hn h, H.G0_ok i2 hn h]; /-> ⊢ (G0 g 0 n l + sg e * G0 g 1 n l) / 2 - ∑ l_1 ∈ range M, (ip (RD g n)) (bn g e l_1) * (ip (RD g l)) (bn g e l_1) = (G0 g 0 n l + sg e * G0 g 1 n l) / 2 - ∑ b ∈ range M, R3 g e n b * R3 g e l b -/ exact congrArg _ (sc fun b hb => by rw [r hn hb, r ◇ hb])
  rw [Gp]; split_ifs with h
  --> h : n < l  ⊢ ((GP g e) (RD g n)) (RD g l) = G1 g e l n
  · rw [← k hl ◇, GP_def, GP_def, GR_ms, GR_ms 1]; /-> ⊢ ((GR (RD g l)) ((ms 0) (RD g n)) + sg e * (GR (RD g l)) ((ms 1) (RD g n))) / 2 - ∑ l_1 ∈ range M, (ip (RD g n)) (bn g e l_1) * (ip (RD g l)) (bn g e l_1) = ((GR (RD g l)) ((ms 0) (RD g n)) + sg e * (GR (RD g l)) ((ms 1) (RD g n))) / 2 - ∑ l_1 ∈ range M, (ip (RD g l)) (bn g e l_1) * (ip (RD g n)) (bn g e l_1) -/ simp only [mul_comm]
  --> h : ¬n < l  ⊢ ((GP g e) (RD g n)) (RD g l) = G1 g e n l
  · exact k hn h
lemma S_nn (u) : 0 ≤ S0 u u := SS_nn H.pos.1 H.pos.2.1 u
lemma dual {r} (he : e < 2) (h : Rem g e r) (R : V) (t : ℝ) : 2 * t * ip R r ≤ S0 r r + t ^ 2 * GP g e R R := by
  suffices k : ∀ R, 2 * ip R r ≤ S0 r r + GP g e R R by have := k (t • R); simp at this; /-> k : ∀ (R : V), 2 * (ip R) r ≤ (S0 r) r + ((GP g e) R) R;  this : 2 * (t * (ip R) r) ≤ (S0 r) r + t * (t * ((GP g e) R) R) -/ linarith
  intro R
  let y (l) := ip R (bn g e l)
  have vn : lc M y (bn g e) ∈ Ni := lc_mem (fun l _ => lc_mem (fun a _ => H.bvN ◇ e) _) _
  have vs : lc M y (bn g e) ∈ Sy e := lc_mem (fun l _ => lc_mem (fun a _ => H.bvS ◇ e) _) _
  have vo : S0 (lc M y (bn g e)) r = 0 := lc_z _ (fun l _ => lc_z _ (fun a _ => h.o a ◇) _) _
  obtain ⟨a, b, c, d⟩ := H.f10
  --> a : ∀ m < NH, 0 ≤ hw m ∧ 0 ≤ hs m;  b : hs 0 = 0;  c : 1 / (tau * q1 NG + kS) ≤ hw 0
  --> d : ∀ i < NG, 1 / (tau * q1 i + kS) ≤ ∑ m ∈ range NH, hw m * rexp (-(hs m * q1 (i + 1)))
  have G := green (n := NH) (w := hw) H.pos.1 H.pos.2.1 (fun m hm => (a m hm).2) (rad_heat (q := q1) (N := NG) H.pos.1 H.pos.2.1 a ◇ b ◇ (by simp [q1])
    (fun i => div_nonneg (by rw [sub_nonneg, one_le_exp_iff]; positivity) (by simp)) c d) ((1 / 2 : ℝ) • (R + sg e • mi R)) (Ni.add_mem h.n vn)
  --> G : 2 * (ip ((1 / 2) • (R + sg e • mi R))) (r + lc M y (bn g e)) ≤ ((SS tau kS) (r + lc M y (bn g e))) (r + lc M y (bn g e)) + ((GG NH hw hs) ((1 / 2) • (R + sg e • mi R))) ((1 / 2) • (R + sg e • mi R))
  rw [ip.map_smul₂, HP.fold (ip_mi ..) (add_mem h.s vs), ← S0] at G
  --> G : 2 * (1 / 2) • (2 * (ip R) (r + lc M y (bn g e))) ≤ (S0 (r + lc M y (bn g e))) (r + lc M y (bn g e)) + …
  have P := BF_psd (H.f13 e he) y
  --> P : 0 ≤ BF M M (fun i j => dl i j - ∑ a ∈ range (i + 1), Li g e i a * SL g e j a) y y
  rw [BF_sub, BF_dl, ← BF_lc S0 (u := bn g e) (v := bn g e) (A := fun i j => ∑ a ∈ range (i + 1), Li g e i a * SL g e j a) fun i _ j _ => BF_lc _ (fun a _ b _ => H.Sm_ok ◇ ◇) ..] at P
  --> P : 0 ≤ ∑ i ∈ range M, y i ^ 2 - (S0 (lc M y (bn g e))) (lc M y (bn g e))
  simp only [map_add, map_smul, LinearMap.add_apply, LinearMap.smul_apply, smul_eq_mul, vo, show S0 r _ = 0 from (SS_comm ..).trans vo, GG_mi, mimi, lc_r (ip R)] at G
  --> G : 2 * (1 / 2 * (2 * ((ip R) r + ∑ i ∈ range M, (ip R) (bn g e i) * y i))) ≤ (S0 r) r + 0 + (0 + (S0 (lc M y (bn g e))) (lc M y (bn g e))) + 1 / 2 * (1 / 2 * (((GG NH hw hs) R) R + sg e * ((GG NH hw hs) R) (mi R)) + sg e * (1 / 2 * (((GG NH hw hs) R) (mi R) + sg e * ((GG NH hw hs) R) R)))
  simp only [GP_def, GR, ms, if_true, one_ne_zero, if_false, LinearMap.id_apply, y, sq] at P G ⊢
  --> P : 0 ≤ ∑ x ∈ range M, (ip R) (bn g e x) * (ip R) (bn g e x) - (S0 (lc M (fun l => (ip R) (bn g e l)) (bn g e))) (lc M (fun l => (ip R) (bn g e l)) (bn g e))
  --> G : 2 * (1 / 2 * (2 * ((ip R) r + ∑ x ∈ range M, (ip R) (bn g e x) * (ip R) (bn g e x)))) ≤ (S0 r) r + 0 + (0 + (S0 (lc M (fun l => (ip R) (bn g e l)) (bn g e))) (lc M (fun l => (ip R) (bn g e l)) (bn g e))) + …
  --> ⊢ 2 * (ip R) r ≤ (S0 r) r + ((((GG NH hw hs) R) R + sg e * ((GG NH hw hs) R) (mi R)) / 2 - ∑ l ∈ range M, (ip R) (bn g e l) * (ip R) (bn g e l))
  rcases sg_c e with h | h <;> rw [h] at G ⊢ <;> linarith
end Ok
def JB (w : V) : V →ₗ[ℝ] V →ₗ[ℝ] ℝ := LinearMap.mk₂ ℝ (fun u v => ∫ x, w x * (u x * v x))
  (fun a b c => by simpa [add_mul, mul_add] using integral_add (w.bi.mul (a.bi.mul c.bi)).1 (w.bi.mul (b.bi.mul c.bi)).1)
  (fun a b c => by simp [mul_assoc, mul_left_comm _ a, integral_const_mul])
  (fun a b c => by simpa [mul_add] using integral_add (w.bi.mul (a.bi.mul b.bi)).1 (w.bi.mul (a.bi.mul c.bi)).1)
  (fun a b c => by simp [mul_left_comm _ a, integral_const_mul])
lemma JB_def (w u v : V) : JB w u v = ∫ x, w x * (u x * v x) := rfl
def BB (g w : ℕ) : V →ₗ[ℝ] V →ₗ[ℝ] ℝ := (if w = 0 then AQ g (B g) else AP g (B g)) • ip + (2:ℝ) • ∑ c ∈ range (B g), dA g w c • JB (bxc g c)
lemma cu2_ok {x p q i j} (a : 0 < fa x p) (b : 0 < fa x q) (k : pts x i < pts x j) : cu2 x p q j - cu2 x p q i = ∫ y, ff x p y * (ff x q y * ind (pts x i) (pts x j) y) := by
  simp only [ff, lob, sum_mul _ _ (ind _ _ _), mul_assoc]
  --> ⊢ cu2 x p q j - cu2 x p q i = ∫ (y : ℝ), (∑ i ∈ range (fn x p), fc x p i * g1 (fa x p) (fz x p i) y) * ∑ x_1 ∈ range (fn x q), fc x q x_1 * (g1 (fa x q) (fz x q x_1) y * ind (pts x i) (pts x j) y)
  rw [int_ss (fun _ => g1_bi a _) fun _ => (g1_bi b _).mul (ind_bi ..)]
  --> ⊢ cu2 x p q j - cu2 x p q i = ∑ i_1 ∈ range (fn x p), ∑ j_1 ∈ range (fn x q), fc x p i_1 * fc x q j_1 * ∫ (x_1 : ℝ), g1 (fa x p) (fz x p i_1) x_1 * (g1 (fa x q) (fz x q j_1) x_1 * ind (pts x i) (pts x j) x_1)
  simp only [cu2, ← sum_sub_distrib]; refine sc fun n _ => sc fun l _ => ?_
  --> n : ℕ;  x✝¹ : n < fn x p;  l : ℕ;  x✝ : l < fn x q  ⊢ (long)
  simp only [← mul_assoc (g1 _ _ _), g1_mul (add_pos a b)]
  simp only [mul_assoc (g1 _ _ _), integral_const_mul, g_ind (add_pos a b) k.le]; simp only [gs, g1]; ring
lemma Ok.Bm_ok {g a b} (H : Ok g) (e w) (ha : a < M) (hb : b < M) : BB g w (bv g e a) (bv g e b) = Bm g e w a b := by
  have k {s t a b} (hs : s < 2) (ht : t < 2) (ha : a < M) (hb : ¬a < b) : bo2 g w s a t b = ∑ c ∈ range (B g), dA g w c * JB (bxc g c) (ch g s a) (ch g t b) := by
    rw [bo2, if_neg hb]; refine sc fun c hc => congrArg _ ?_
    --> c : ℕ;  hc : c < B g  ⊢ bo g c s a t b = ((JB (bxc g c)) (ch g s a)) (ch g t b)
    have e (d) (hd : d < 3) := cu2_ok (H.f1 d hd s hs a ha) (H.f1 d hd t ht b ◇) (H.lh (H.Bn hc) d hd)
    --> e : ∀ d < 3, cu2 (ax g d) (fid g d s a) (fid g d t b) (bh g 0 c d) - cu2 (ax g d) (fid g d s a) (fid g d t b) (bl g 0 c d) = ∫ (y : ℝ), ff (ax g d) (fid g d s a) y * (ff (ax g d) (fid g d t b) y * ind (pts (ax g d) (bl g 0 c d)) (pts (ax g d) (bh g 0 c d)) y)
    refine (congrArg₂ (· * ·) (congrArg₂ (· * ·) (e 0 h0) (e 1 h1)) (e 2 h2)).trans ((int3 ..).symm.trans ?_)
    rw [JB_def, bxc, bx_f, ch, ch, T3_f (H.ffB hs ha), T3_f (H.ffB ht ◇)]; congr 1; ext; simp only [xl, xh]; ring
  have k {s t} (hs : s < 2) (ht : t < 2) : bo3 g w s a t b = (∑ c ∈ range (B g), dA g w c • JB (bxc g c)) (ch g s a) (ch g t b) := by
    rw [bo3]; split_ifs with h
    --> h : a < b  ⊢ bo2 g w t b s a = ((∑ c ∈ range (B g), dA g w c • JB (bxc g c)) (ch g s a)) (ch g t b)
    · simp [k ht hs hb h.not_gt, JB_def, mul_comm]
    --> h : ¬a < b  ⊢ bo2 g w s a t b = ((∑ c ∈ range (B g), dA g w c • JB (bxc g c)) (ch g s a)) (ch g t b)
    · simp [k hs ht ha h]
  rw [Bm, ← H.Om_ok ha hb, k z2 z2, k z2 i2, k i2 z2, k i2 i2, BB]
  simp only [bv, map_add, map_smul, LinearMap.add_apply, LinearMap.smul_apply, smul_eq_mul]; ring
end HP
end
end

section
open MeasureTheory Finset Real
noncomputable section
namespace HP
open Numerics
def PF (g n : ℕ) (w : ℕ → ℝ) : V →ₗ[ℝ] V →ₗ[ℝ] ℝ := ip ∘ₗ ml (pot g n w)
def Reg (g c : ℕ) (x : Space) := if c < B g then inB (xl g 0 c) (xh g 0 c) x else ∃ d, 1999 ≤ |x d|
def mu (u v : V) : V := (⟨_, u.bi.mul v.bi⟩ : BIs)
lemma mu_f (u v x) : mu u v x = u x * v x := rfl
def It : V →ₗ[ℝ] ℝ := ⟨⟨fun u => ∫ x, u x, fun u v => integral_add u.bi.1 v.bi.1⟩, fun c u => integral_const_mul c u.f⟩
lemma It_mu (u v) : It (mu u v) = ip u v := rfl
namespace Ok
variable {g : ℕ} (H : Ok g) {s t e c : ℕ}
include H
lemma PF_comm {n} (h : n ≤ NJ) (w u v) : PF g n w u v = PF g n w v u := ip_ml (H.pcb h w) u v
lemma sms_ok (hc : c < B g) (ht : t < 5) (he : e < 4) {i j k} (hi : i < sz t e) (hj : j < sz t e) (hk : k < sz t e) :
    Numerics.out g t c e (sms (sv t) (sn t) (NJ + NJ) e (fun j => if e = 3 then ec g t c (j % NJ) else |ec g t c (j % NJ)|) (ja g) (jz g) (xl g 0 c) (xh g 0 c) i j k) = 0 := by
  have v := H.f22 c hc t ht e he
  --> v : viol g t c e = 0
  simp only [viol, sum_eq_zero_iff, mem_range] at v
  --> v : ∀ i < sz t e, ∀ i_1 < sz t e, ∀ i_2 < sz t e, out g t c e (∑ x ∈ range (nid g (lg t) 0), sa g t c e 0 x i_2 * ∑ x_1 ∈ range (cn1 g (lg t) x), sa g t c e 1 (col g (lg t) x x_1) i_1 * ∑ x_2 ∈ range (cn2 g (lg t) x x_1), sa g t c e 2 (jid g 2 (lst g (lg t) x x_1 x_2)) i * if e = 3 then ec g t c (lst g (lg t) x x_1 x_2 % NJ) else |ec g t c (lst g (lg t) x x_1 x_2 % NJ)|) = 0
  refine Eq.trans (congrArg _ (Eq.trans (sc fun n hn => ?_) (H.nest (l := lg t) (by unfold lg; split_ifs <;> simp) (fun j => if e = 3 then ec g t c j else |ec g t c j|) (sa g t c e 0 · i) (sa g t c e 1 · j) (sa g t c e 2 · k) ?_))) (v k hk j hj i hi)
  --> n : ℕ;  hn : n < NJ + NJ
  --> ⊢ smp (sv t) (sn t) e 0 (ja g n) (jz g n 0) (xl g 0 c 0) (xh g 0 c 0) i * (smp (sv t) (sn t) e 1 (ja g n) (jz g n 1) (xl g 0 c 1) (xh g 0 c 1) j * (smp (sv t) (sn t) e 2 (ja g n) (jz g n 2) (xl g 0 c 2) (xh g 0 c 2) k * … n)) = sa g t c e 0 (jid g 0 n) i * (sa g t c e 1 (jid g 1 n) j * (sa g t c e 2 (jid g 2 n) k * if e = 3 then ec g t c (n % NJ) else |ec g t c (n % NJ)|))
  · simp only [sa, gz, (H.f3 n hn).2, h0, h1, h2]; /-> ⊢ … * (… * (… * …)) = sam (sv t) (sn t) e 0 (ja g n) (ju g n 0 / 10000) (xl g 0 c 0) (xh g 0 c 0) i * (sam (sv t) (sn t) e 1 (ja g n) (ju g n 1 / 10000) (xl g 0 c 1) (xh g 0 c 1) j * (sam (sv t) (sn t) e 2 (ja g n) (ju g n 2 / 10000) (xl g 0 c 2) (xh g 0 c 2) k * if e = 3 then ec g t c (n % NJ) else |ec g t c (n % NJ)|)) -/ rfl
  --> ⊢ ∀ (j : ℕ), lg t = 0 ∧ NS ≤ j → (if e = 3 then ec g t c j else |ec g t c j|) = 0
  · rintro n ⟨a, b⟩
    --> n : ℕ;  a : lg t = 0;  b : NS ≤ n  ⊢ (if e = 3 then ec g t c n else |ec g t c n|) = 0
    have : ¬n < NV := ◇
    interval_cases t <;> simp [lg] at a <;> simp [ec, vx, tx, Ax, b.not_gt, this]
lemma eb_ok {x} (h : Reg g c x) (ht : t < 5) (hs : s < 2) : sg s * pot g NJ (ec g t c) x ≤ eb g t c s := by
  rw [pot, dbl _ (Gj g · x), mul_sum, eb]; simp only [← mul_assoc]
  --> ⊢ ∑ x_1 ∈ range (NJ + NJ), sg s * ec g t c (x_1 % NJ) * Gj g x_1 x ≤ if c < B g then bnd g t c (3 + s) + ∑ d ∈ range 3, bnd g t c d * (wd g c d / ↑(sv t)) ^ 2 / 8 else ∑ j ∈ range (NJ + NJ), if ja g j = 0 then sg s * ec g t c (j % NJ) else |sg s * ec g t c (j % NJ)| * rexp (-(ja g j * max 0 (1999 - √(jz g j 0 ^ 2 + jz g j 1 ^ 2 + jz g j 2 ^ 2)) ^ 2))
  unfold Reg at h; split_ifs at h ⊢ with hc
  --> hc : c < B g;  h : inB (xl g 0 c) (xh g 0 c) x
  --> ⊢ ∑ x_1 ∈ range (NJ + NJ), sg s * ec g t c (x_1 % NJ) * Gj g x_1 x ≤ bnd g t c (3 + s) + ∑ d ∈ range 3, bnd g t c d * (wd g c d / ↑(sv t)) ^ 2 / 8
  · refine encl (nc := sn t) (by unfold sv; split_ifs <;> simp) (by unfold sn; split_ifs <;> simp) (fun j hj => (H.f3 j hj).1) h (fun i hi j hj k hk => ?_) fun e he i hi j hj k hk => ?_
    --> i : ℕ;  hi : i < sv t + 1;  j : ℕ;  hj : j < sv t + 1;  k : ℕ;  hk : k < sv t + 1
    --> ⊢ sms (sv t) (sn t) (NJ + NJ) 3 (fun x => sg s * ec g t c (x % NJ)) (ja g) (jz g) (xl g 0 c) (xh g 0 c) i j k ≤ bnd g t c (3 + s)
    · have := H.sms_ok (e := 3) hc ht (by simp) hi hj hk
      --> this : out g t c 3 (sms (sv t) (sn t) (NJ + NJ) 3 (fun j => if 3 = 3 then ec g t c (j % NJ) else |ec g t c (j % NJ)|) (ja g) (jz g) (xl g 0 c) (xh g 0 c) i j k) = 0
      simp [Numerics.out] at this
      --> this : sms (sv t) (sn t) (NJ + NJ) 3 (fun j => ec g t c (j % NJ)) (ja g) (jz g) (xl g 0 c) (xh g 0 c) i j k ≤ bnd g t c 3 ∧ -sms (sv t) (sn t) (NJ + NJ) 3 (fun j => ec g t c (j % NJ)) (ja g) (jz g) (xl g 0 c) (xh g 0 c) i j k ≤ bnd g t c 4
      interval_cases s
      --> hs : 0 < 2
      --> ⊢ sms (sv t) (sn t) (NJ + NJ) 3 (fun x => sg 0 * ec g t c (x % NJ)) (ja g) (jz g) (xl g 0 c) (xh g 0 c) i j k ≤ bnd g t c (3 + 0)
      · simpa [sg] using this.1
      --> hs : 1 < 2
      --> ⊢ sms (sv t) (sn t) (NJ + NJ) 3 (fun x => sg 1 * ec g t c (x % NJ)) (ja g) (jz g) (xl g 0 c) (xh g 0 c) i j k ≤ bnd g t c (3 + 1)
      · simpa [sg, sms] using this.2
    --> e : ℕ;  he : e < 3;  i : ℕ;  hi : i < sn t;  j : ℕ;  hj : j < sn t;  k : ℕ;  hk : k < sn t
    --> ⊢ sms (sv t) (sn t) (NJ + NJ) e (fun j => |sg s * ec g t c (j % NJ)|) (ja g) (jz g) (xl g 0 c) (xh g 0 c) i j k ≤ bnd g t c e
    · have z : sn t = sz t e := by simp [sz, he.ne]
      have := H.sms_ok (e := e) hc ht ◇ (z ▸ hi) (z ▸ hj) (z ▸ hk)
      --> this : out g t c e (sms (sv t) (sn t) (NJ + NJ) e (fun j => if e = 3 then ec g t c (j % NJ) else |ec g t c (j % NJ)|) (ja g) (jz g) (xl g 0 c) (xh g 0 c) i j k) = 0
      simp [Numerics.out, he.ne] at this
      --> this : sms (sv t) (sn t) (NJ + NJ) e (fun j => |ec g t c (j % NJ)|) (ja g) (jz g) (xl g 0 c) (xh g 0 c) i j k ≤ bnd g t c e ∧ (3 ≤ e → -sms (sv t) (sn t) (NJ + NJ) e (fun j => |ec g t c (j % NJ)|) (ja g) (jz g) (xl g 0 c) (xh g 0 c) i j k ≤ bnd g t c 4)
      rcases sg_c s with h | h <;> simpa [h] using this.1
  --> hc : ¬c < B g;  h : ∃ d, 1999 ≤ |x.ofLp d|
  --> ⊢ ∑ x_1 ∈ range (NJ + NJ), sg s * ec g t c (x_1 % NJ) * Gj g x_1 x ≤ ∑ j ∈ range (NJ + NJ), if ja g j = 0 then sg s * ec g t c (j % NJ) else |sg s * ec g t c (j % NJ)| * rexp (-(ja g j * max 0 (1999 - √(jz g j 0 ^ 2 + jz g j 1 ^ 2 + jz g j 2 ^ 2)) ^ 2))
  · obtain ⟨d, hd⟩ := h
    --> d : Fin 3;  hd : 1999 ≤ |x.ofLp d|
    refine sle fun j hj => ?_
    --> j : ℕ;  hj : j < NJ + NJ  ⊢ sg s * ec g t c (j % NJ) * Gj g j x ≤ …
    rw [Gj, G_eq]; split_ifs with z; /-> z : ja g j = 0  ⊢ sg s * ec g t c (j % NJ) * rexp (-(ja g j * ‖x - pt (jz g j)‖ ^ 2)) ≤ sg s * ec g t c (j % NJ) -/ simp [z]
    --> z : ¬ja g j = 0  ⊢ sg s * ec g t c (j % NJ) * rexp (-(ja g j * ‖x - pt (jz g j)‖ ^ 2)) ≤ …
    have := (H.f3 j hj).1; have := hd.trans (PiLp.norm_apply_le x d)
    --> this✝ : 0 ≤ ja g j;  this : 1999 ≤ ‖x‖
    have : max 0 (1999 - √(jz g j 0 ^ 2 + jz g j 1 ^ 2 + jz g j 2 ^ 2)) ≤ ‖x - pt (jz g j)‖ := by
      rw [show jz g j 0 ^ 2 + jz g j 1 ^ 2 + jz g j 2 ^ 2 = _ from (nsq (pt (jz g j))).symm, sqrt_sq (norm_nonneg _)]
      --> ⊢ max 0 (1999 - ‖pt (jz g j)‖) ≤ ‖x - pt (jz g j)‖
      exact max_le (norm_nonneg _) (by linarith [norm_sub_norm_le x (pt (jz g j))])
    exact mul_le_mul (le_abs_self _) (by gcongr) (exp_pos _).le (abs_nonneg _)
lemma pw_ok {x} (h : Reg g c x) (hc : c < B g + 1) (q p u r : ℝ) :
    2 * (pot g NJ (Wt g 0) x - pot g NV (vc g 0) x) * q * r + 2 * (pot g NJ (Wt g 0) x - pot g NV (vc g 0) x + pot g NJ (Wt g 1) x - pot g NV (vc g 2) x) * p * r +
    pot g NJ (Wt g 0) x * (u + r) ^ 2 - pot g NS (A2 g) x * u ^ 2 ≤ AQ g c * q ^ 2 + AP g c * p ^ 2 + (Lam g c + lam0) * r ^ 2 := by
  obtain ⟨a1, a2, a3, a4, a5, a6, a7, a8⟩ := H.f23 c hc
  --> a1 : 0 < rho g c;  a2 : rho g c < 1;  a3 : 0 ≤ need g c;  a4 : 0 < AP g c;  a5 : 0 < AQ g c
  --> a6 : eb g 0 c 0 + eb g 2 c 0 ≤ 0;  a7 : eb g 0 c 0 + eb g 3 c 0 ≤ (1 - rho g c) * need g c
  --> a8 : need g c + ea g 0 c ^ 2 / AQ g c + ea g 1 c ^ 2 / AP g c ≤ Lam g c + lam0
  have ad (a b : ℕ → ℝ) : pot g NJ (fun j => a j + b j) x = pot g NJ a x + pot g NJ b x := by simp [pot, add_mul, sum_add_distrib]
  have sb (a b : ℕ → ℝ) : pot g NJ (fun j => a j - b j) x = pot g NJ a x - pot g NJ b x := by simp [pot, sub_mul]
  have sm (a) (b : ℕ → ℝ) : pot g NJ (fun j => a * b j) x = a * pot g NJ b x := by simp [pot, mul_assoc, mul_sum]
  have ct {n} (h : n ≤ NJ) (b : ℕ → ℝ) : pot g NJ (fun j => if j < n then b j else 0) x = pot g n b x := cut h (by simp)
  have k (t) (ht : t < 5) := And.intro (H.eb_ok h ht z2) (And.intro (H.eb_ok h ht i2) (max_le_iff.1 (le_refl (max (eb g t c 0) (eb g t c 1)))))
  --> k : ∀ t < 5, sg 0 * pot g NJ (ec g t c) x ≤ eb g t c 0 ∧ sg 1 * pot g NJ (ec g t c) x ≤ eb g t c 1 ∧ eb g t c 0 ≤ max (eb g t c 0) (eb g t c 1) ∧ eb g t c 1 ≤ max (eb g t c 0) (eb g t c 1)
  have k0 := k 0 ◇; have k1 := k 1 ◇; have k2 := k 2 ◇; have k3 := k 3 ◇; have k4 := k 4 ◇
  --> k0 : sg 0 * pot g NJ (ec g 0 c) x ≤ eb g 0 c 0 ∧ sg 1 * pot g NJ (ec g 0 c) x ≤ eb g 0 c 1 ∧ eb g 0 c 0 ≤ max (eb g 0 c 0) (eb g 0 c 1) ∧ eb g 0 c 1 ≤ max (eb g 0 c 0) (eb g 0 c 1)
  --> k1 : sg 0 * pot g NJ (ec g 1 c) x ≤ eb g 1 c 0 ∧ sg 1 * pot g NJ (ec g 1 c) x ≤ eb g 1 c 1 ∧ eb g 1 c 0 ≤ max (eb g 1 c 0) (eb g 1 c 1) ∧ eb g 1 c 1 ≤ max (eb g 1 c 0) (eb g 1 c 1)
  --> k2 : sg 0 * pot g NJ (ec g 2 c) x ≤ eb g 2 c 0 ∧ sg 1 * pot g NJ (ec g 2 c) x ≤ eb g 2 c 1 ∧ eb g 2 c 0 ≤ max (eb g 2 c 0) (eb g 2 c 1) ∧ eb g 2 c 1 ≤ max (eb g 2 c 0) (eb g 2 c 1)
  --> k3 : sg 0 * pot g NJ (ec g 3 c) x ≤ eb g 3 c 0 ∧ sg 1 * pot g NJ (ec g 3 c) x ≤ eb g 3 c 1 ∧ eb g 3 c 0 ≤ max (eb g 3 c 0) (eb g 3 c 1) ∧ eb g 3 c 1 ≤ max (eb g 3 c 0) (eb g 3 c 1)
  --> k4 : sg 0 * pot g NJ (ec g 4 c) x ≤ eb g 4 c 0 ∧ sg 1 * pot g NJ (ec g 4 c) x ≤ eb g 4 c 1 ∧ eb g 4 c 0 ≤ max (eb g 4 c 0) (eb g 4 c 1) ∧ eb g 4 c 1 ≤ max (eb g 4 c 0) (eb g 4 c 1)
  unfold ec at k0 k1 k2 k3 k4
  simp only [sg, Nat.reduceEqDiff, if_true, if_false, one_ne_zero, OfNat.ofNat_ne_zero, vx, tx, Ax, ad, sb, sm, ct (n := NV) ◇, ct (n := NS) ◇] at k0 k1 k2 k3 k4
  --> k0 : 1 * (pot g NJ (Wt g 0) x - pot g NV (vc g 0) x - pot g NS (tl g) x) ≤ eb g 0 c 0 ∧ -1 * (pot g NJ (Wt g 0) x - pot g NV (vc g 0) x - pot g NS (tl g) x) ≤ eb g 0 c 1 ∧ …
  --> k1 : 1 * (pot g NJ (Wt g 0) x - pot g NV (vc g 0) x - pot g NS (tl g) x + pot g NJ (Wt g 1) x - pot g NV (vc g 2) x) ≤ eb g 1 c 0 ∧ -1 * (pot g NJ (Wt g 0) x - pot g NV (vc g 0) x - pot g NS (tl g) x + pot g NJ (Wt g 1) x - pot g NV (vc g 2) x) ≤ eb g 1 c 1 ∧ …
  --> k2 : 1 * (pot g NV (vc g 0) x + pot g NS (tl g) x - rho g c * pot g NS (A2 g) x) ≤ eb g 2 c 0 ∧ -1 * (pot g NV (vc g 0) x + pot g NS (tl g) x - rho g c * pot g NS (A2 g) x) ≤ eb g 2 c 1 ∧ …
  --> k3 : 1 * (pot g NV (vc g 0) x + pot g NS (tl g) x) ≤ eb g 3 c 0 ∧ -1 * (pot g NV (vc g 0) x + pot g NS (tl g) x) ≤ eb g 3 c 1 ∧ …
  --> k4 : 1 * pot g NS (tl g) x ≤ eb g 4 c 0 ∧ -1 * pot g NS (tl g) x ≤ eb g 4 c 1 ∧ …
  refine pw a1 a2 a3 (sum_nonneg fun j hj => mul_nonneg (H.f24.2.1 j (mem_range.1 hj)) (by simp only [Gj, G_eq]; positivity)) a5 a4 (by rw [← pot]; linarith) (by linarith) ?_ ?_ a8 .. <;>
    rw [ea, abs_le] <;> constructor <;> linarith
lemma env {q p u r : V} (hq : q ∈ Sy e) (hp : p ∈ Sy e) (hu : u ∈ Sy e) (hr : Rem g e r) :
    2 * (PF g NJ (Wt g 0) (q + p) r - PF g NV (vc g 0) (q + p) r + PF g NJ (Wt g 1) p r - PF g NV (vc g 2) p r) + PF g NJ (Wt g 0) (u + r) (u + r) - PF g NS (A2 g) u u ≤
    BB g 0 q q + BB g 1 p p + th * S0 r r + 2 * ∑ c ∈ range (B g), Lam g c * (ip (bxc g c) r ^ 2 / vol g c) := by
  have c1 := H.pcb le_rfl; have c2 := H.pcb (n := NV) ◇; have c3 := H.pcb (n := NS) ◇
  --> c1 : ∀ (w : ℕ → ℝ), CB (pot g NJ w);  c2 : ∀ (w : ℕ → ℝ), CB (pot g NV w)
  --> c3 : ∀ (w : ℕ → ℝ), CB (pot g NS w)
  let T := mu (D 0 r) (D 0 r) + mu (D 1 r) (D 1 r) + mu (D 2 r) (D 2 r)
  let m (n w u v) := mu (ml (pot g n w) u) v
  obtain ⟨F, hF⟩ : ∃ F : V, F = (2:ℝ) • (m NJ (Wt g 0) (q + p) r - m NV (vc g 0) (q + p) r + m NJ (Wt g 1) p r - m NV (vc g 2) p r) + m NJ (Wt g 0) (u + r) (u + r) - m NS (A2 g) u u
    - AQ g (B g) • mu q q - AP g (B g) • mu p p - lam0 • mu r r - (th * tau) • T := ⟨_, rfl⟩
  have Ff (x) := congrArg (V.f · x) hF
  --> Ff : ∀ (x : Space), ↑F x = ↑(2 • (m NJ (Wt g 0) (q + p) r - m NV (vc g 0) (q + p) r + m NJ (Wt g 1) p r - m NV (vc g 2) p r) + m NJ (Wt g 0) (u + r) (u + r) - m NS (A2 g) u u - AQ g (B g) • mu q q - AP g (B g) • mu p p - lam0 • mu r r - (th * tau) • T) x
  simp only [m, V.add, V.sub, V.smul, mu_f, ml_f, c1, c2, c3] at Ff
  --> Ff : ∀ (x : Space), ↑F x = 2 * (pot g NJ (Wt g 0) x * (↑q x + ↑p x) * ↑r x - pot g NV (vc g 0) x * (↑q x + ↑p x) * ↑r x + pot g NJ (Wt g 1) x * ↑p x * ↑r x - pot g NV (vc g 2) x * ↑p x * ↑r x) + pot g NJ (Wt g 0) x * (↑u x + ↑r x) * (↑u x + ↑r x) - pot g NS (A2 g) x * ↑u x * ↑u x - AQ g (B g) * (↑q x * ↑q x) - AP g (B g) * (↑p x * ↑p x) - lam0 * (↑r x * ↑r x) - th * tau * ↑T x
  have sy {u : V} (h : u ∈ Sy e) (x) : u (σ x) = sg e * u x := congrArg (V.f · x) (Sy_iff.1 h)
  have Ts (x) : T (σ x) = T x := by
    have k (d : Fin 3) : D d r (σ x) * D d r (σ x) = D d r x * D d r x := by
      have := congrArg (· x ^ 2) (pd_mi hr.n d)
      --> this : pd d (↑(mi r)) x ^ 2 = (fun x => sgd ↑d * ↑(mi ((D d) r)) x) x ^ 2
      rw [Sy_iff.1 hr.s, pd_smul hr.n.1, ← D_f hr.n] at this
      --> this : (fun x => sg e * ↑((D d) r) x) x ^ 2 = (fun x => sgd ↑d * ↑(mi ((D d) r)) x) x ^ 2
      simpa [mul_pow, sg, sgd, ← sq] using this.symm
    simp only [T, V.add, mu_f, k]
  obtain ⟨_, r1, r2, r3, r4⟩ := H.f21
  --> left✝ : B g ≤ nodes g;  r1 : tree g (nodes g) 3 = 0;  r2 : tree g (nodes g) 4 = B g
  --> r3 : ∀ d < 3, 1999 ≤ xh g 0 (nodes g) d
  --> r4 : xl g 0 (nodes g) 0 = -xh g 0 (nodes g) 0 ∧ xl g 0 (nodes g) 1 = 0 ∧ xl g 0 (nodes g) 2 ≤ -1999
  have A : It F ≤ 2 * ip (bxc g (nodes g)) F := half_le r4 r3 (by simp) F (by
    --> ⊢ mi F = F
    ext x; simp only [mi_f, Ff, Ts, sy hq, sy hp, sy hu, sy hr.s, H.potσ le_rfl, H.potσ (n := NV) ◇, H.potσ (n := NS) ◇]
    --> x : Space  ⊢ (long)
    rcases sg_c e with h | h <;> rw [h] <;> ring) fun x d h => by
      --> x : Space;  d : Fin 3;  h : 1999 ≤ |x.ofLp d|  ⊢ ↑F x ≤ 0
      have := H.pw_ok (c := B g) (x := x) (by rw [Reg, if_neg (lt_irrefl _)]; exact ⟨d, h⟩) ◇ (q x) (p x) (u x) (r x)
      --> this : 2 * (pot g NJ (Wt g 0) x - pot g NV (vc g 0) x) * ↑q x * ↑r x + 2 * (pot g NJ (Wt g 0) x - pot g NV (vc g 0) x + pot g NJ (Wt g 1) x - pot g NV (vc g 2) x) * ↑p x * ↑r x + pot g NJ (Wt g 0) x * (↑u x + ↑r x) ^ 2 - pot g NS (A2 g) x * ↑u x ^ 2 ≤ AQ g (B g) * ↑q x ^ 2 + AP g (B g) * ↑p x ^ 2 + (Lam g (B g) + lam0) * ↑r x ^ 2
      have t : 0 ≤ th * tau * T x := mul_nonneg (mul_pos H.pos.2.2.1 H.pos.1).le (by simp only [T, V.add, mu_f, ← sq]; /-> ⊢ 0 ≤ ↑((D 0) r) x ^ 2 + ↑((D 1) r) x ^ 2 + ↑((D 2) r) x ^ 2 -/ positivity)
      rw [H.f24.1] at this; rw [Ff]; /-> this : … ≤ … + (0 + lam0) * ↑r x ^ 2  ⊢ 2 * (pot g NJ (Wt g 0) x * (↑q x + ↑p x) * ↑r x - pot g NV (vc g 0) x * (↑q x + ↑p x) * ↑r x + pot g NJ (Wt g 1) x * ↑p x * ↑r x - pot g NV (vc g 2) x * ↑p x * ↑r x) + pot g NJ (Wt g 0) x * (↑u x + ↑r x) * (↑u x + ↑r x) - pot g NS (A2 g) x * ↑u x * ↑u x - AQ g (B g) * (↑q x * ↑q x) - AP g (B g) * (↑p x * ↑p x) - lam0 * (↑r x * ↑r x) - th * tau * ↑T x ≤ 0 -/ linarith only [this, t]
  have tr (c) : c < nodes g + 1 → bxc g c = ∑ i ∈ Ico (tree g c 3) (tree g c 4), bxc g i := by
    induction c using Nat.strong_induction_on with | _ c ih =>
    --> ih : ∀ m < c, m < nodes g + 1 → bxc g m = ∑ i ∈ Ico (tree g m 3) (tree g m 4), bxc g i
    intro hc
    --> hc : c < nodes g + 1
    rcases (H.f20 c hc).2 with h | ⟨a, b, d, e1, e2, e3, e4, e5⟩
    --> h : tree g c 3 = c ∧ tree g c 4 = c + 1
    · simp [h]
    --> a : tree g c 0 < c;  b : tree g c 1 < c;  d : tree g c 2 < 3;  e1 : tree g (tree g c 0) 3 = tree g c 3
    --> e2 : tree g (tree g c 1) 4 = tree g c 4;  e3 : tree g (tree g c 0) 4 = tree g (tree g c 1) 3
    --> e4 : xh g 0 (tree g c 0) (tree g c 2) = xl g 0 (tree g c 1) (tree g c 2)
    --> e5 : ∀ d < 3, xl g 0 (tree g c 0) d = xl g 0 c d ∧ xh g 0 (tree g c 1) d = xh g 0 c d ∧ (d = tree g c 2 ∨ xh g 0 (tree g c 0) d = xh g 0 c d ∧ xl g 0 (tree g c 1) d = xl g 0 c d)
    rw [← e1, ← e2, ← sum_Ico_consecutive _ (H.f20 _ (a.trans hc)).1 (e3 ▸ (H.f20 _ (b.trans hc)).1), ← ih _ a (a.trans hc), e3, ← ih _ b (b.trans hc)]
    --> ⊢ bxc g c = bxc g (tree g c 0) + bxc g (tree g c 1)
    exact bx_split d (H.lh (a.trans hc) _ d) (H.lh (b.trans hc) _ d) e4 e5
  rw [tr _ ◇, r1, r2, ← range_eq_Ico, LinearMap.map_sum₂] at A
  --> A : It F ≤ 2 * ∑ i ∈ range (B g), (ip (bxc g i)) F
  have C (c) (hc : c < B g) : ip (bxc g c) F ≤ dA g 0 c * JB (bxc g c) q q + dA g 1 c * JB (bxc g c) p p + Lam g c * (ip (bxc g c) r ^ 2 / vol g c) := by
    obtain ⟨l0, l1⟩ := H.f24.2.2.2 c hc
    --> l0 : 0 < Lam g c;  l1 : ∀ d < 3, wd g c d ^ 2 ≤ 9.86 * (th * tau / Lam g c)
    have lh := H.lh (H.Bn hc)
    --> lh : ∀ d < 3, xl g 0 c d < xh g 0 c d
    have P : ip (bxc g c) (mu r r) ≤ ip (bxc g c) r ^ 2 / vol g c + th * tau / Lam g c * ip (bxc g c) T := by
      have := poin3 lh l1 hr.n.1
      --> this : (J3 (xl g 0 c) (xh g 0 c) fun x => ↑r x ^ 2) ≤ J3 (xl g 0 c) (xh g 0 c) ↑r ^ 2 / ((xh g 0 c 0 - xl g 0 c 0) * (xh g 0 c 1 - xl g 0 c 1) * (xh g 0 c 2 - xl g 0 c 2)) + th * tau / Lam g c * J3 (xl g 0 c) (xh g 0 c) fun x => pd 0 (↑r) x ^ 2 + pd 1 (↑r) x ^ 2 + pd 2 (↑r) x ^ 2
      simp only [← D_f hr.n, sq (V.f _ _)] at this
      --> this : (J3 (xl g 0 c) (xh g 0 c) fun x => ↑r x * ↑r x) ≤ … + th * tau / Lam g c * J3 (xl g 0 c) (xh g 0 c) fun x => ↑((D 0) r) x * ↑((D 0) r) x + ↑((D 1) r) x * ↑((D 1) r) x + ↑((D 2) r) x * ↑((D 2) r) x
      simp only [ip_def, bxc, J3_eq lh (V.bi _)]; /-> ⊢ J3 (xl g 0 c) (xh g 0 c) ↑(mu r r) ≤ J3 (xl g 0 c) (xh g 0 c) ↑r ^ 2 / vol g c + th * tau / Lam g c * J3 (xl g 0 c) (xh g 0 c) ↑T -/ exact this
    have Q : ip (bxc g c) F ≤ ip (bxc g c) (dA g 0 c • mu q q + dA g 1 c • mu p p + Lam g c • mu r r - (Lam g c * (th * tau / Lam g c)) • T) := by
      refine integral_mono (mu _ _).bi.1 (mu _ _).bi.1 fun x => ?_
      --> x : Space  ⊢ ↑(bxc g c) x * ↑F x ≤ ↑(bxc g c) x * ↑… x
      simp only [bxc, bx_f, ind, Set.indicator]
      split_ifs with a b d <;> simp only [mul_zero, zero_mul, le_rfl, Pi.one_apply, one_mul]
      --> a : x.ofLp 0 ∈ Set.Ioc (xl g 0 c 0) (xh g 0 c 0);  b : x.ofLp 1 ∈ Set.Ioc (xl g 0 c 1) (xh g 0 c 1)
      --> d : x.ofLp 2 ∈ Set.Ioc (xl g 0 c 2) (xh g 0 c 2)
      --> ⊢ ↑F x ≤ ↑(dA g 0 c • mu q q + dA g 1 c • mu p p + Lam g c • mu r r - (Lam g c * (th * tau / Lam g c)) • T) x
      have := H.pw_ok (c := c) (x := x) (by rw [Reg, if_pos hc]; intro i; fin_cases i; exacts [⟨a.1.le, a.2⟩, ⟨b.1.le, b.2⟩, ⟨d.1.le, d.2⟩]) ◇ (q x) (p x) (u x) (r x)
      --> this : 2 * (pot g NJ (Wt g 0) x - pot g NV (vc g 0) x) * ↑q x * ↑r x + 2 * (pot g NJ (Wt g 0) x - pot g NV (vc g 0) x + pot g NJ (Wt g 1) x - pot g NV (vc g 2) x) * ↑p x * ↑r x + pot g NJ (Wt g 0) x * (↑u x + ↑r x) ^ 2 - pot g NS (A2 g) x * ↑u x ^ 2 ≤ AQ g c * ↑q x ^ 2 + AP g c * ↑p x ^ 2 + (Lam g c + lam0) * ↑r x ^ 2
      simp only [Ff, mul_div_cancel₀ _ l0.ne', V.add, V.sub, V.smul, mu_f, dA, if_true, one_ne_zero, if_false]; linarith only [this]
    simp only [map_add, map_sub, map_smul, smul_eq_mul, show ∀ w u, JB w u u = ip w (mu u u) from fun _ _ => rfl] at Q ⊢
    --> Q : (ip (bxc g c)) F ≤ dA g 0 c * (ip (bxc g c)) (mu q q) + dA g 1 c * (ip (bxc g c)) (mu p p) + Lam g c * (ip (bxc g c)) (mu r r) - Lam g c * (th * tau / Lam g c) * (ip (bxc g c)) T
    --> ⊢ (ip (bxc g c)) F ≤ dA g 0 c * (ip (bxc g c)) (mu q q) + dA g 1 c * (ip (bxc g c)) (mu p p) + …
    linear_combination Q + Lam g c * P
  have C := sle C
  --> C : ∑ i ∈ range (B g), (ip (bxc g i)) F ≤ ∑ i ∈ range (B g), (dA g 0 i * ((JB (bxc g i)) q) q + dA g 1 i * ((JB (bxc g i)) p) p + Lam g i * ((ip (bxc g i)) r ^ 2 / vol g i))
  have I := congrArg It hF
  --> I : It F = It (2 • (m NJ (Wt g 0) (q + p) r - m NV (vc g 0) (q + p) r + m NJ (Wt g 1) p r - m NV (vc g 2) p r) + m NJ (Wt g 0) (u + r) (u + r) - m NS (A2 g) u u - AQ g (B g) • mu q q - AP g (B g) • mu p p - lam0 • mu r r - (th * tau) • T)
  simp only [m, T, It.map_add, It.map_sub, It.map_smul, It_mu, smul_eq_mul] at I
  --> I : It F = 2 * ((ip ((ml (pot g NJ (Wt g 0))) (q + p))) r - (ip ((ml (pot g NV (vc g 0))) (q + p))) r + (ip ((ml (pot g NJ (Wt g 1))) p)) r - (ip ((ml (pot g NV (vc g 2))) p)) r) + (ip ((ml (pot g NJ (Wt g 0))) (u + r))) (u + r) - (ip ((ml (pot g NS (A2 g))) u)) u - AQ g (B g) * (ip q) q - AP g (B g) * (ip p) p - lam0 * (ip r) r - th * tau * ((ip ((D 0) r)) ((D 0) r) + (ip ((D 1) r)) ((D 1) r) + (ip ((D 2) r)) ((D 2) r))
  simp only [sum_add_distrib] at C
  --> C : ∑ i ∈ range (B g), (ip (bxc g i)) F ≤ ∑ x ∈ range (B g), dA g 0 x * ((JB (bxc g x)) q) q + ∑ x ∈ range (B g), dA g 1 x * ((JB (bxc g x)) p) p + ∑ x ∈ range (B g), Lam g x * ((ip (bxc g x)) r ^ 2 / vol g x)
  simp only [PF, BB, S0, SS_def, KK_def, Fin.sum_univ_three, LinearMap.comp_apply, LinearMap.add_apply, LinearMap.smul_apply, LinearMap.sum_apply, smul_eq_mul, if_true, one_ne_zero, if_false]
  linarith only [A, C, I, mul_le_mul_of_nonneg_right H.pos.2.2.2.2.1 (ip_nn r)]
end Ok
end HP
end
end

section
open MeasureTheory Finset Real
noncomputable section
namespace HP
open Numerics
def ev (g i : ℕ) := lc mp (Ec g i) (bv g (par i))
def Ph (g k m : ℕ) := lc NE (Ue g k m) (ev g)
def bt (g k m : ℕ) := la g k • ml (Gj g (NS + k)) (Ph g k m) - lc NE (gam g k m) (ev g)
def rowf (g k m : ℕ) := ml (Gj g (NS + k)) (lc NE (RC g k m) (ev g))
def rown (g n : ℕ) := rowf g (rk g n) (rm g n)
def ZX (g e w n j : ℕ) := sw g w n * if j < M then ip (rown g n) (bv g e j) else nr g n (j - M)
lemma gram_err2 {R N} {A Z : ℕ → ℕ → ℝ} {X : ℕ → ℕ → ℝ} (h : ∀ n < R, ∀ j < N, |A n j - Z n j| ≤ 8 / 10 ^ 11)
    (k : ∀ i j, |X i j - ∑ n ∈ range R, A n i * A n j| ≤ R / 10 ^ 18) (x) :
    ∑ n ∈ range R, mv N Z x n ^ 2 ≤ 1.0000002 * BF N N X x x + 40 * (R * N / 1000000000000000) * ∑ i ∈ range N, x i ^ 2 ∧
    (BF N N X x x - 40 * (R * N / 1000000000000000) * ∑ i ∈ range N, x i ^ 2) / 1.0000002 ≤ ∑ n ∈ range R, mv N Z x n ^ 2 := …  -- left out, as it's much like another proof
namespace Ok
variable {g : ℕ} (H : Ok g) {s t a b d i j e n c k m l w : ℕ}
include H
lemma par2 (h : i < NE) : par i < 2 := (H.f14.1 g H.lt i h).1
lemma lcS (h : n ≤ M) (e x) : lc n x (bv g e) ∈ Sy e := lc_mem (fun _ _ => H.bvS ◇ _) _
lemma lcN (h : n ≤ M) (e x) : lc n x (bv g e) ∈ Ni := lc_mem (fun _ _ => H.bvN ◇ _) _
lemma evON : ON NE (ev g) := by
  have o (e x y) : ip (lc mp x (bv g e)) (lc mp y (bv g e)) = BF mp mp (Om g e) x y := BF_lc _ (fun _ _ _ _ => H.Om_ok ◇ ◇) ..
  have := gs_on (n := NE) (u := fun i => lc mp (Eu g i) (bv g (par i))) (v := fun i => lc mp (E0 g i) (bv g (par i))) (N := En g) (fun i h => ⟨o .., (H.f14.1 g H.lt i h).2⟩) fun i hi => by
    --> i : ℕ;  hi : i < NE
    --> ⊢ lc mp (Eu g i) (bv g (par i)) = lc mp (E0 g i) (bv g (par i)) - lc i (fun j => (ip (lc mp (Eu g j) (bv g (par j)))) (lc mp (E0 g i) (bv g (par i))) / En g j) fun i => lc mp (Eu g i) (bv g (par i))
    rw [lc_c fun p _ => Eu.eq_1 g i p, lc_sub, lc_lc]
    --> ⊢ (lc mp (E0 g i) (bv g (par i)) - lc i (fun j => if par j = par i then (∑ a ∈ range mp, Eu g j a * ∑ b ∈ range mp, Om g (par i) a b * E0 g i b) / ∑ a ∈ range mp, Eu g j a * ∑ b ∈ range mp, Om g (par i) a b * Eu g j b else 0) fun i_1 => lc mp (Eu g i_1) (bv g (par i))) = …
    refine congrArg _ (sc fun j hj => ?_)
    --> j : ℕ;  hj : j < i
    --> ⊢ … j • (fun i_1 => lc mp (Eu g i_1) (bv g (par i))) j = … j • (fun i => lc mp (Eu g i) (bv g (par i))) j
    dsimp only; split_ifs with h
    --> h : par j = par i
    --> ⊢ (… / …) • lc mp (Eu g j) (bv g (par i)) = (… / En g j) • lc mp (Eu g j) (bv g (par j))
    · rw [En, h, o]; /-> ⊢ … = (BF mp mp (Om g (par i)) (Eu g j) (E0 g i) / ∑ a ∈ range mp, Eu g j a * ∑ b ∈ range mp, Om g (par i) a b * Eu g j b) • lc mp (Eu g j) (bv g (par i)) -/ rfl
    --> h : ¬par j = par i
    --> ⊢ 0 • lc mp (Eu g j) (bv g (par i)) = (… / En g j) • lc mp (Eu g j) (bv g (par j))
    · simp [sy_orth (H.par2 ◇) (H.par2 hi) h (H.lcS (n := mp) ◇ ..) (H.lcS (n := mp) ◇ ..)]
  --> this : ON NE fun i => (1 / √(En g i)) • lc mp (Eu g i) (bv g (par i))
  simp only [← lc_mul] at this; /-> this : ON NE fun i => lc mp (fun a => 1 / √(En g i) * Eu g i a) (bv g (par i)) -/ exact this
lemma evP : ON NP (ev g) := fun i _ j _ => H.evON i ◇ j ◇
lemma Ph_eq : Ph g k m = lc NP (Ue g k m) (ev g) := cut ◇ fun i => by split_ifs with h <;> simp [Ue, h]
lemma PhON (hk : k < K) : ON NP (Ph g k) := by
  have z (x y : ℕ → ℝ) : ∑ i ∈ range NP, x i * y i = _ := (congrArg (∑ i ∈ range ·, x i * y i) (◇ : NP = 2 * 5)).trans (blk ..)
  --> z : ∀ (x y : ℕ → ℝ), ∑ i ∈ range NP, x i * y i = ∑ i ∈ range 2, ∑ j ∈ range 5, x (i * 5 + j) * y (i * 5 + j)
  have := gs_on (n := NP) (u := fun i => lc NP (Uu g k i) (ev g)) (v := fun i => lc NP (U0 g k i) (ev g)) (N := Un g k) (fun i h => ⟨H.evP.lc .., H.f14.2 g H.lt k hk i h⟩) fun i hi => by
    --> i : ℕ;  hi : i < NP
    --> ⊢ lc NP (Uu g k i) (ev g) = lc NP (U0 g k i) (ev g) - lc i (fun j => (ip (lc NP (Uu g k j) (ev g))) (lc NP (U0 g k i) (ev g)) / Un g k j) fun i => lc NP (Uu g k i) (ev g)
    rw [lc_c fun p _ => Uu.eq_1 g k i p, lc_sub, lc_lc]
    --> ⊢ (lc NP (U0 g k i) (ev g) - lc i (fun l => (∑ a ∈ range 2, ∑ b ∈ range 5, Uu g k l (a * 5 + b) * U0 g k i (a * 5 + b)) / ∑ a ∈ range 2, ∑ b ∈ range 5, Uu g k l (a * 5 + b) * Uu g k l (a * 5 + b)) fun i => lc NP (Uu g k i) (ev g)) = …
    simp only [H.evP.lc, Un, z]
  --> this : ON NP fun i => (1 / √(Un g k i)) • lc NP (Uu g k i) (ev g)
  simp only [← lc_mul] at this
  --> this : ON NP fun i => lc NP (fun a => 1 / √(Un g k i) * Uu g k i a) (ev g)
  simp only [← lc_cut (◇ : NP ≤ NE)] at this; /-> this : ON NP fun i => lc NE (fun i_1 => if i_1 < NP then 1 / √(Un g k i) * Uu g k i i_1 else 0) (ev g) -/ exact this
lemma F2_ok (hk : k < K + K) (i j) : ip (ml (Gj g (NS + k)) (ev g i)) (ev g j) = F2 g k i j := by
  have e (f : V →ₗ[ℝ] ℝ) (i) (x : ℕ → ℕ → ℝ) (h : ∀ s < 2, ∀ a < mp, f (ch g s a) = x s a) : f (ev g i) = ∑ a ∈ range mp, x 0 a * Ec g i a + sg (par i) * ∑ a ∈ range mp, x 1 a * Ec g i a := by
    rw [ev, lc_r, mul_sum, ← sum_add_distrib]; /-> ⊢ ∑ i_1 ∈ range mp, f (bv g (par i) i_1) * Ec g i i_1 = ∑ x_1 ∈ range mp, (x 0 x_1 * Ec g i x_1 + sg (par i) * (x 1 x_1 * Ec g i x_1)) -/ exact sc fun a ha => by simp [bv, h, ha]; /-> a : ℕ;  ha : a < mp  ⊢ (x 0 a + sg (par i) * x 1 a) * Ec g i a = x 0 a * Ec g i a + sg (par i) * (x 1 a * Ec g i a) -/ ring
  refine e _ j (F1 g k i) fun t ht b _ => ?_
  --> t : ℕ;  ht : t < 2;  b : ℕ;  x✝ : b < mp
  --> ⊢ (ip ((ml (Gj g (NS + k))) (ev g i))) (ch g t b) = F1 g k i t b
  rw [ip_ml (H.cb ◇)]; /-> ⊢ (ip ((ml (Gj g (NS + k))) (ch g t b))) (ev g i) = F1 g k i t b -/ exact e _ i (t3 g (NS + k) t b) fun s hs a _ => H.t3_ok ◇ ht ◇ hs ◇
lemma FU_ok (hk : k < K) (m j) : ip (ml (Gj g (NS + k)) (Ph g k m)) (ev g j) = FU g k m j := by
  simp only [H.Ph_eq, lc_map, lc_l, H.F2_ok (k := k) ◇, FU]
lemma sqf (hk : k < K) (x) : Gj g (NS + (K + k)) x = Gj g (NS + k) x * Gj g (NS + k) x := by
  obtain ⟨_, _, _, _, a, b⟩ := H.f5 k hk
  --> left✝³ : scale g k < 6;  left✝² : 0 < wt g k;  left✝¹ : wt g k ≤ cmax (scale g k)
  --> left✝ : ja g (NS + k) = al (scale g k);  a : ja g (NS + K + k) = 2 * ja g (NS + k)
  --> b : ∀ d < 3, ju g (NS + k) d = (↑(site g k d) - 99.5) * Numerics.lh (scale g k) ∧ ju g (NS + K + k) d = ju g (NS + k) d
  simp only [← add_assoc NS, Gj, G_eq, pt, jz, a, (b _ h0).2, (b _ h1).2, (b _ h2).2, ← exp_add]; /-> ⊢ rexp (-(2 * ja g (NS + k) * ‖x - !₂[ju g (NS + k) 0 / 10000, ju g (NS + k) 1 / 10000, ju g (NS + k) 2 / 10000]‖ ^ 2)) = rexp (-(ja g (NS + k) * ‖x - !₂[ju g (NS + k) 0 / 10000, ju g (NS + k) 1 / 10000, ju g (NS + k) 2 / 10000]‖ ^ 2) + -(ja g (NS + k) * ‖x - !₂[ju g (NS + k) 0 / 10000, ju g (NS + k) 1 / 10000, ju g (NS + k) 2 / 10000]‖ ^ 2)) -/ ring_nf
lemma mlml (hk : k < K) (u) : ml (Gj g (NS + k)) (ml (Gj g (NS + k)) u) = ml (Gj g (NS + (K + k))) u := by
  ext; /-> x✝ : Space  ⊢ ↑((ml (Gj g (NS + k))) ((ml (Gj g (NS + k))) u)) x✝ = ↑((ml (Gj g (NS + (K + k)))) u) x✝ -/ rw [ml_f (H.cb ◇), ml_f (H.cb ◇), ml_f (H.cb ◇), H.sqf hk, mul_assoc]
lemma perp (hk : k < K) (m l) : ip (Ph g k m) (bt g k l) = 0 := by
  rw [H.Ph_eq]; refine lc_z _ (fun i hi => ?_) _
  --> i : ℕ;  hi : i < NP  ⊢ (ip (ev g i)) (bt g k l) = 0
  rw [bt, map_sub, map_smul, ip_comm, H.FU_ok hk, lc_r, sc fun j hj => congrArg (· * gam g k l j) (H.evON i ◇ j hj), dl_sum ◇]
  --> ⊢ la g k • FU g k l i - gam g k l i = 0
  simp [gam, FP, kap, hi, hi.not_ge]
lemma Sig_ok (hk : k < K) (m l) : ip (bt g k m) (bt g k l) = Sig g k m l := by
  have : ip (ml (Gj g (NS + k)) (Ph g k m)) (ml (Gj g (NS + k)) (Ph g k l)) = BF NP NP (F2 g (K + k)) (Ue g k m) (Ue g k l) := by
    rw [ip_comm, ip_ml (H.cb ◇), H.mlml hk, H.Ph_eq, H.Ph_eq, lc_map]; /-> ⊢ (ip (lc NP (Ue g k m) fun i => (ml (Gj g (NS + (K + k)))) (ev g i))) (lc NP (Ue g k l) (ev g)) = … -/ exact BF_lc _ (fun _ _ _ _ => H.F2_ok ◇ ..) ..
  simp only [bt, map_sub, map_smul, LinearMap.sub_apply, LinearMap.smul_apply, smul_eq_mul, H.evON.lc, this, ip_comm (lc ..) (ml _ _)]
  --> ⊢ la g k * (la g k * BF NP NP (F2 g (K + k)) (Ue g k m) (Ue g k l) - (ip ((ml (Gj g (NS + k))) (Ph g k l))) (lc NE (gam g k m) (ev g))) - (la g k * (ip ((ml (Gj g (NS + k))) (Ph g k m))) (lc NE (gam g k l) (ev g)) - ∑ i ∈ range NE, gam g k m i * gam g k l i) = Sig g k m l
  simp only [lc_r, H.FU_ok hk, Sig, BF]; ring
lemma flat (f : ℕ → ℕ → ℝ) : ∑ n ∈ range NR, f (rk g n) (rm g n) = ∑ k ∈ range K, ∑ m ∈ range (NP + nq g k), f k m := by
  obtain ⟨a, b, c⟩ := H.f16
  --> a : ro g 0 = 0;  b : ro g K = NR
  --> c : ∀ k < K, nq g k ≤ NP ∧ ro g (k + 1) = ro g k + (NP + nq g k) ∧ ∀ m < NP + nq g k, rk g (ro g k + m) = k
  suffices ∀ j ≤ K, ∑ n ∈ range (ro g j), f (rk g n) (rm g n) = ∑ k ∈ range j, ∑ m ∈ range (NP + nq g k), f k m from b ▸ this K le_rfl
  intro j hj
  --> j : ℕ;  hj : j ≤ K
  induction j with
  --> hj : 0 ≤ K
  --> ⊢ ∑ n ∈ range (ro g 0), f (rk g n) (rm g n) = ∑ k ∈ range 0, ∑ m ∈ range (NP + nq g k), f k m
  | zero => simp [a]
  --> ih : j ≤ K → ∑ n ∈ range (ro g j), f (rk g n) (rm g n) = ∑ k ∈ range j, ∑ m ∈ range (NP + nq g k), f k m
  --> hj : j + 1 ≤ K
  --> ⊢ ∑ n ∈ range (ro g (j + 1)), f (rk g n) (rm g n) = ∑ k ∈ range (j + 1), ∑ m ∈ range (NP + nq g k), f k m
  | succ j ih => rw [(c j hj).2.1, sum_range_add, sum_range_succ, ih ◇]; /-> ⊢ ∑ k ∈ range j, ∑ m ∈ range (NP + nq g k), f k m + ∑ x ∈ range (NP + nq g j), f (rk g (ro g j + x)) (rm g (ro g j + x)) = ∑ x ∈ range j, ∑ m ∈ range (NP + nq g x), f x m + ∑ m ∈ range (NP + nq g j), f j m -/ exact congrArg _ (sc fun m hm => by simp [rm, (c j hj).2.2 m hm])
lemma row_eq (n) : rown g n = ∑ s ∈ range 2, ∑ a ∈ range mp, RP g n s a • pr g (NS + rk g n) s a := by
  simp only [rown, rowf, pr, ← map_smul, ← map_sum]; refine congrArg (ml _) ?_
  --> ⊢ lc NE (RC g (rk g n) (rm g n)) (ev g) = ∑ x ∈ range 2, ∑ x_1 ∈ range mp, RP g n x x_1 • ch g x x_1
  simp only [← lc.eq_1, RP, lc_lc, lc_mul]
  --> ⊢ … = ∑ x ∈ range 2, lc NE (RC g (rk g n) (rm g n)) fun i => sg (x * par i) • lc mp (Ec g i) (ch g x)
  rw [s2, lc, lc, lc, ← sum_add_distrib]; refine sc fun i _ => ?_
  --> i : ℕ;  x✝ : i < NE
  --> ⊢ RC g (rk g n) (rm g n) i • ev g i = RC g (rk g n) (rm g n) i • sg (0 * par i) • lc mp (Ec g i) (ch g 0) + RC g (rk g n) (rm g n) i • sg (1 * par i) • lc mp (Ec g i) (ch g 1)
  rw [← smul_add]; congr 1
  --> ⊢ ev g i = sg (0 * par i) • lc mp (Ec g i) (ch g 0) + sg (1 * par i) • lc mp (Ec g i) (ch g 1)
  simp only [ev, lc, bv, zero_mul, one_mul, smul_sum, ← sum_add_distrib, show sg 0 = 1 from rfl]; /-> ⊢ ∑ i_1 ∈ range mp, Ec g i i_1 • (ch g 0 i_1 + sg (par i) • ch g 1 i_1) = ∑ x ∈ range mp, (1 • Ec g i x • ch g 0 x + sg (par i) • Ec g i x • ch g 1 x) -/ exact sc fun _ _ => by module
lemma tr_ok (he : e < 2) : ∑ n ∈ range NR, sw g 1 n ^ 2 * GR (rown g n) (ms e (rown g n)) = tr1 g e := by
  have ro2 : ∑ n ∈ range NR, sw g 1 n ^ 2 * GR (rown g n) (ms e (rown g n)) = ∑ k ∈ range K, ∑ m ∈ range (NP + nq g k), (fun n => sw g 1 n ^ 2 * GR (rown g n) (ms e (rown g n))) (ro g k + m) := by
    generalize (fun n => sw g 1 n ^ 2 * GR (rown g n) (ms e (rown g n))) = f
    --> f : ℕ → ℝ  ⊢ (range NR).sum f = ∑ k ∈ range K, ∑ m ∈ range (NP + nq g k), f (ro g k + m)
    obtain ⟨a, b, c⟩ := H.f16
    --> a : ro g 0 = 0;  b : ro g K = NR
    --> c : ∀ k < K, nq g k ≤ NP ∧ ro g (k + 1) = ro g k + (NP + nq g k) ∧ ∀ m < NP + nq g k, rk g (ro g k + m) = k
    suffices ∀ j ≤ K, ∑ n ∈ range (ro g j), f n = ∑ k ∈ range j, ∑ m ∈ range (NP + nq g k), f (ro g k + m) from b ▸ this K le_rfl
    intro j hj
    --> j : ℕ;  hj : j ≤ K
    induction j with
    --> hj : 0 ≤ K  ⊢ ∑ n ∈ range (ro g 0), f n = ∑ k ∈ range 0, ∑ m ∈ range (NP + nq g k), f (ro g k + m)
    | zero => simp [a]
    --> ih : j ≤ K → ∑ n ∈ range (ro g j), f n = ∑ k ∈ range j, ∑ m ∈ range (NP + nq g k), f (ro g k + m)
    --> hj : j + 1 ≤ K
    --> ⊢ ∑ n ∈ range (ro g (j + 1)), f n = ∑ k ∈ range (j + 1), ∑ m ∈ range (NP + nq g k), f (ro g k + m)
    | succ j ih => rw [(c j hj).2.1, sum_range_add, sum_range_succ, ih ◇]
  rw [ro2]; refine sc fun k hk => Eq.trans (b := ∑ a ∈ range mp, ∑ b ∈ range mp, ∑ s ∈ range 2, ∑ t ∈ range 2,
    (∑ m ∈ range (NP + nq g k), RS g (ro g k + m) s a * RS g (ro g k + m) t b) * GR (pr g (NS + k) s a) (ms e (pr g (NS + k) t b))) ?_ ?_
  --> k : ℕ;  hk : k < K
  --> ⊢ ∑ m ∈ range (NP + nq g k), (fun n => …) (ro g k + m) = ∑ a ∈ range mp, ∑ b ∈ range mp, ∑ s ∈ range 2, ∑ t ∈ range 2, (∑ m ∈ range (NP + nq g k), RS g (ro g k + m) s a * RS g (ro g k + m) t b) * (GR (pr g (NS + k) s a)) ((ms e) (pr g (NS + k) t b))
  · simp only [sum_mul, sum_comm (t := range (NP + nq g k))]
    --> ⊢ ∑ x ∈ range (NP + nq g k), sw g 1 (ro g k + x) ^ 2 * (GR (rown g (ro g k + x))) ((ms e) (rown g (ro g k + x))) = ∑ y ∈ range (NP + nq g k), ∑ x ∈ range mp, ∑ x_1 ∈ range mp, ∑ x_2 ∈ range 2, ∑ x_3 ∈ range 2, RS g (ro g k + y) x_2 x * RS g (ro g k + y) x_3 x_1 * (GR (pr g (NS + k) x_2 x)) ((ms e) (pr g (NS + k) x_3 x_1))
    refine sc fun m hm => ?_
    --> m : ℕ;  hm : m < NP + nq g k
    --> ⊢ sw g 1 (ro g k + m) ^ 2 * (GR (rown g (ro g k + m))) ((ms e) (rown g (ro g k + m))) = ∑ x ∈ range mp, ∑ x_1 ∈ range mp, ∑ x_2 ∈ range 2, ∑ x_3 ∈ range 2, RS g (ro g k + m) x_2 x * RS g (ro g k + m) x_3 x_1 * …
    rw [H.row_eq, (H.f16.2.2 k hk).2.2 m hm, sum_comm, LinearMap.map_sum₂, mul_sum]; refine sc fun a _ => ?_
    --> a : ℕ;  x✝ : a < mp
    --> ⊢ sw g 1 (ro g k + m) ^ 2 * (GR (∑ x ∈ range 2, RP g (ro g k + m) x a • pr g (NS + k) x a)) ((ms e) (∑ y ∈ range mp, ∑ x ∈ range 2, RP g (ro g k + m) x y • pr g (NS + k) x y)) = ∑ x ∈ range mp, ∑ x_1 ∈ range 2, ∑ x_2 ∈ range 2, RS g (ro g k + m) x_1 a * RS g (ro g k + m) x_2 x * (GR (pr g (NS + k) x_1 a)) ((ms e) (pr g (NS + k) x_2 x))
    rw [map_sum (ms e), map_sum (GR _), mul_sum]; refine sc fun b _ => ?_
    --> b : ℕ;  x✝ : b < mp
    --> ⊢ sw g 1 (ro g k + m) ^ 2 * … ((ms e) (∑ x ∈ range 2, RP g (ro g k + m) x b • pr g (NS + k) x b)) = ∑ x ∈ range 2, ∑ x_1 ∈ range 2, RS g (ro g k + m) x a * RS g (ro g k + m) x_1 b * (GR (pr g (NS + k) x a)) ((ms e) (pr g (NS + k) x_1 b))
    simp only [s2, map_add, map_smul, LinearMap.add_apply, LinearMap.smul_apply, smul_eq_mul, RS]; ring
  --> k : ℕ;  hk : k < K
  --> ⊢ ∑ a ∈ range mp, ∑ b ∈ range mp, ∑ s ∈ range 2, ∑ t ∈ range 2, (∑ m ∈ range (NP + nq g k), RS g (ro g k + m) s a * RS g (ro g k + m) t b) * (GR (pr g (NS + k) s a)) ((ms e) (pr g (NS + k) t b)) = trk g e k
  · rw [tri_sum _ _ fun a b => sum_comm.trans (sc fun _ _ => sc fun _ _ => by rw [GR_ms]; /-> a b : ℕ;  x✝² : x✝³ < 2;  x✝ : x✝¹ < 2  ⊢ (∑ m ∈ range (NP + nq g k), RS g (ro g k + m) x✝¹ a * RS g (ro g k + m) x✝³ b) * (GR (pr g (NS + k) x✝³ b)) ((ms e) (pr g (NS + k) x✝¹ a)) = (∑ m ∈ range (NP + nq g k), RS g (ro g k + m) x✝³ b * RS g (ro g k + m) x✝¹ a) * (GR (pr g (NS + k) x✝³ b)) ((ms e) (pr g (NS + k) x✝¹ a)) -/ simp only [mul_comm])]
    --> ⊢ ∑ a ∈ range mp, ∑ b ∈ range (a + 1), (2 - dl a b) * ∑ x ∈ range 2, ∑ y ∈ range 2, (∑ m ∈ range (NP + nq g k), RS g (ro g k + m) x a * RS g (ro g k + m) y b) * (GR (pr g (NS + k) x a)) ((ms e) (pr g (NS + k) y b)) = trk g e k
    exact sc fun a _ => sc fun b _ => congrArg _ (sc fun s hs => sc fun t ht => congrArg _ (H.gk_ok hk he hs ◇ ht ◇))
lemma Zr_ok (hn : n < NR) (ht : t < 2) (hb : b < M) : |vl (Zr g n t b) - ip (rown g n) (ch g t b) / 2| ≤ 1820 / 2 ^ 56 := by
  obtain ⟨hk, -, -, q⟩ := H.f17 n hn
  --> hk : rk g n < K
  --> q : ∀ w < 2, |sw g w n / 512| ≤ 0.9999999 ∧ (∀ i < NE, |sw g w n * nr g n i / 1024| ≤ 0.9999999) ∧ ∀ a < mp, |RP g n w a / 1.5| ≤ 0.9999999
  have T := H.f26 _ hk
  --> T : (∑ d ∈ range 3, ∑ t ∈ range 2, ∑ b ∈ range M, ∑ s ∈ range 2, ∑ a ∈ range mp, if 0 < tq g d (rk g n) s a t b then 0 else 1) = 0
  simp only [sum_eq_zero_iff, mem_range] at T
  --> T : ∀ i < 3, ∀ i_1 < 2, ∀ i_2 < M, ∀ i_3 < 2, ∀ i_4 < mp, (if 0 < tq g i (rk g n) i_3 i_4 i_1 i_2 then 0 else 1) = 0
  have qc {v} (h : (if 0 < qc v then 0 else 1 : ℕ) = 0) : Ap (qc v) v 1 := by
    by_cases k : |v| ≤ 0.9999999
    --> k : |v| ≤ 0.9999999
    · rw [qc, if_pos k]; /-> ⊢ Ap (qz v) v 1 -/ exact qz_ok k
    --> k : ¬|v| ≤ 0.9999999
    · rw [qc, if_neg k] at h; /-> h : (if 0 < 0 then 0 else 1) = 0 -/ simp at h
  have g4 := H.lt
  --> g4 : g < 4
  have te {d s : ℕ} (hd : d < 3) (hs : s < 2) (m a : ℕ) : TE (ti g d m t) b (a * 2 + s) = tq2 g d m s a t b := by
    have u : ti g d m t / 2 % 4 = g ∧ ti g d m t / 8 % 3 = d ∧ ti g d m t / 24 = m ∧ ti g d m t % 2 = t ∧ (a * 2 + s) % 2 = s ∧ (a * 2 + s) / 2 = a := by unfold ti; /-> ⊢ (m * 24 + d * 8 + g * 2 + t) / 2 % 4 = g ∧ (m * 24 + d * 8 + g * 2 + t) / 8 % 3 = d ∧ (m * 24 + d * 8 + g * 2 + t) / 24 = m ∧ (m * 24 + d * 8 + g * 2 + t) % 2 = t ∧ … -/ omega
    rw [TE, u.1, u.2.1, u.2.2.1, u.2.2.2.1, u.2.2.2.2.1, u.2.2.2.2.2]
  have t2 (d k s a : ℕ) (hd : d < 3) : tq2 g d (Numerics.hk g d k) s a t b = tq g d k s a t b := by
    interval_cases d <;> simp only [tq2, tq, if_true, if_false, Nat.reduceEqDiff, one_ne_zero, OfNat.ofNat_ne_zero]
  have cf {s : ℕ} (hs : s < 2) (a : ℕ) : CF (n * 8 + g * 2 + s) a = CQ g n s a := by
    have u : (n * 8 + g * 2 + s) / 2 % 4 = g ∧ (n * 8 + g * 2 + s) / 8 = n ∧ (n * 8 + g * 2 + s) % 2 = s := by omega
    rw [CF, u.1, u.2.1, u.2.2]
  obtain ⟨x, hx, A⟩ : ∃ x : ℕ → ℕ → ℕ, Zr g n t b = zf (∑ s ∈ range 2, ∑ a ∈ range mp, x s a) ∧
      ∀ s < 2, ∀ a < mp, Ap (x s a) (RP g n s a * ip (pr g (NS + rk g n) s a) (ch g t b) / 2) 13 := by
    refine ⟨fun s a => mq (mq (tq g 0 (rk g n) s a t b) (tq g 1 (rk g n) s a t b)) (mq (tq g 2 (rk g n) s a t b) (CQ g n s a)), by rw [Zr]; refine congrArg zf ?_; simp only [Zs]; exact sc fun s hs => sc fun a _ => by rw [te h0 hs, te h1 hs, te h2 hs, cf hs, t2 _ _ _ _ h0, t2 _ _ _ _ h1, t2 _ _ _ _ h2], fun s hs a ha => ?_⟩
    --> s : ℕ;  hs : s < 2;  a : ℕ;  ha : a < mp
    --> ⊢ Ap ((fun s a => mq (mq (tq g 0 (rk g n) s a t b) (tq g 1 (rk g n) s a t b)) (mq (tq g 2 (rk g n) s a t b) (CQ g n s a))) s a) … 13
    have e {d} (hd : d < 3) : Ap (tq g d (rk g n) s a t b) (ts (ax g d) (fid g d s a) (fid g d t b) (Numerics.hk g d (rk g n)) 0) 1 := by
      have := T d hd t ht b hb s hs a ha
      --> this : (if 0 < tq g d (rk g n) s a t b then 0 else 1) = 0
      interval_cases d <;> simp only [tq, if_true, if_false, Nat.reduceEqDiff, one_ne_zero, OfNat.ofNat_ne_zero, TQ0, TQ1, TQ2, show ax 0 1 = ax g 1 from rfl] at this ⊢ <;> exact qc this
    refine (congrArg (Ap _ · 13) ?_).mp (((e h0).mul (e h1) 5).mul ((e h2).mul (qz_ok ((q s hs).2.2 a ha)) 5) 13)
    --> ⊢ ts (ax g 0) (fid g 0 s a) (fid g 0 t b) (Numerics.hk g 0 (rk g n)) 0 * ts (ax g 1) (fid g 1 s a) (fid g 1 t b) (Numerics.hk g 1 (rk g n)) 0 * (ts (ax g 2) (fid g 2 s a) (fid g 2 t b) (Numerics.hk g 2 (rk g n)) 0 * (RP g n s a / 1.5)) = … / 2
    rw [H.t3_ok ◇ hs ◇ ht hb]
    --> ⊢ … = RP g n s a * t3 g (NS + rk g n) s a t b / 2
    simp only [ts, H.f25 _ hk, h0, h1, h2, z2, t3, TT0, TT1, TT2]; simp [ax]; ring
  have E := norm_sum_le_of_le (E := ℝ) (range 2) fun s hs => norm_sum_le_of_le (range mp) fun a ha => (A s (mem_range.1 hs) a (mem_range.1 ha)).1
  --> E : ‖∑ b_1 ∈ range 2, ∑ b_2 ∈ range mp, (vl (x b_1 b_2) - RP g n b_1 b_2 * (ip (pr g (NS + rk g n) b_1 b_2)) (ch g t b) / 2)‖ ≤ ∑ b ∈ range 2, ∑ b ∈ range mp, 13 / 2 ^ 56
  have r := (H.f27 n hn t ht b hb).1
  --> r : 36100000000000000 < Zr g n t b
  have k {a b c : ℕ} (h : a = b - c) (p : 0 < a) : a + c = b := by clear * - h p; omega
  have k := congrArg (Nat.cast (R := ℝ)) (k (hx.trans (zf.eq_1 _)) (Nat.zero_lt_of_lt r))
  --> k : ↑(Zr g n t b + 144115188075855872 * mp) = ↑(72057594037927936 + ∑ s ∈ range 2, ∑ a ∈ range mp, x s a)
  have m : (mp : ℝ) ≤ 70 := mod_cast H.sizes.2.2.2.1
  push_cast at k
  --> k : ↑(Zr g n t b) + 144115188075855872 * ↑mp = 72057594037927936 + ∑ x_1 ∈ range 2, ∑ x_2 ∈ range mp, ↑(x x_1 x_2)
  simp only [H.row_eq, LinearMap.map_sum₂, LinearMap.map_smul₂, smul_eq_mul, vl, sum_sub_distrib, ← sum_div, sum_const, card_range, nsmul_eq_mul, norm_eq_abs, abs_le, Nat.cast_ofNat] at E ⊢
  --> E : -(2 * (↑mp * 13) / 2 ^ 56) ≤ (∑ i ∈ range 2, ∑ i_1 ∈ range mp, ↑(x i i_1)) / 2 ^ 56 - 2 * (↑mp * 1) - (∑ i ∈ range 2, ∑ i_1 ∈ range mp, RP g n i i_1 * (ip (pr g (NS + rk g n) i i_1)) (ch g t b)) / 2 ∧ (∑ i ∈ range 2, ∑ i_1 ∈ range mp, ↑(x i i_1)) / 2 ^ 56 - 2 * (↑mp * 1) - (∑ i ∈ range 2, ∑ i_1 ∈ range mp, RP g n i i_1 * (ip (pr g (NS + rk g n) i i_1)) (ch g t b)) / 2 ≤ 2 * (↑mp * 13) / 2 ^ 56
  --> ⊢ -(1820 / 2 ^ 56) ≤ ↑(Zr g n t b) / 2 ^ 56 - 1 - (∑ x ∈ range 2, ∑ x_1 ∈ range mp, RP g n x x_1 * (ip (pr g (NS + rk g n) x x_1)) (ch g t b)) / 2 ∧ ↑(Zr g n t b) / 2 ^ 56 - 1 - (∑ x ∈ range 2, ∑ x_1 ∈ range mp, RP g n x x_1 * (ip (pr g (NS + rk g n) x x_1)) (ch g t b)) / 2 ≤ 1820 / 2 ^ 56
  constructor <;> linarith only [E.1, E.2, k, m]
lemma XA_ok (hw : w < 2) (e n) (hn : n < NR) (j) (hj : j < M + NE) : |XA g e w n j - ZX g e w n j| ≤ 8 / 10 ^ 11 := by
  obtain ⟨p, q, -⟩ := (H.f17 n hn).2.2.2 w hw
  --> p : |sw g w n / 512| ≤ 0.9999999;  q : ∀ i < NE, |sw g w n * nr g n i / 1024| ≤ 0.9999999
  have f {x v d u} (h : Ap x v d) (k : d ≤ 5000) (e : u = 1024 * v) : |1024 * vl x - u| ≤ 8 / 10 ^ 11 := by
    have := abs_le.1 h.1; /-> this : -(d / 2 ^ 56) ≤ vl x - v ∧ vl x - v ≤ d / 2 ^ 56 -/ exact abs_le.2 ⟨by linarith, by linarith⟩
  simp only [XA, XQ, ZX, zero_mul, zero_add, SQ]
  --> ⊢ |1024 * vl (if j < M then mq (if e = 0 then Zr g n 0 j + Zr g n 1 j - 72057594037927936 else Zr g n 0 j + 72057594037927936 - Zr g n 1 j) (qz (sw g w n / 512)) else qz (sw g w n * nr g n (j - M) / 1024)) - sw g w n * if j < M then (ip (rown g n)) (bv g e j) else nr g n (j - M)| ≤ 8 / 10 ^ 11
  by_cases h : j < M
  swap
  --> h : ¬j < M
  · rw [if_neg h, if_neg h]; /-> ⊢ |1024 * vl (qz (sw g w n * nr g n (j - M) / 1024)) - sw g w n * nr g n (j - M)| ≤ 8 / 10 ^ 11 -/ exact f (qz_ok (q _ ◇)) (by norm_num) (by ring)
  --> h : j < M
  rw [if_pos h, if_pos h]
  --> ⊢ |1024 * vl (mq … (qz (sw g w n / 512))) - sw g w n * (ip (rown g n)) (bv g e j)| ≤ 8 / 10 ^ 11
  refine f (Ap.mul (u := ip (rown g n) (bv g e j) / 2) (e := 4000) ?_ (qz_ok p) 5000) le_rfl (by ring)
  --> ⊢ Ap … ((ip (rown g n)) (bv g e j) / 2) 4000
  have a := H.Zr_ok hn z2 h; have b := H.Zr_ok hn i2 h
  --> a : |vl (Zr g n 0 j) - (ip (rown g n)) (ch g 0 j) / 2| ≤ 1820 / 2 ^ 56
  --> b : |vl (Zr g n 1 j) - (ip (rown g n)) (ch g 1 j) / 2| ≤ 1820 / 2 ^ 56
  have c := H.f27 n hn 0 z2 j h; have d := H.f27 n hn 1 i2 j h
  --> c : 36100000000000000 < Zr g n 0 j ∧ Zr g n 0 j < 108000000000000000
  --> d : 36100000000000000 < Zr g n 1 j ∧ Zr g n 1 j < 108000000000000000
  generalize Zr g n 0 j = x, Zr g n 1 j = y at a b c d ⊢
  --> x y : ℕ;  a : |vl x - (ip (rown g n)) (ch g 0 j) / 2| ≤ 1820 / 2 ^ 56
  --> b : |vl y - (ip (rown g n)) (ch g 1 j) / 2| ≤ 1820 / 2 ^ 56
  --> c : 36100000000000000 < x ∧ x < 108000000000000000
  --> d : 36100000000000000 < y ∧ y < 108000000000000000
  --> ⊢ Ap (if e = 0 then x + y - 72057594037927936 else x + 72057594037927936 - y) ((ip (rown g n)) (bv g e j) / 2) 4000
  simp only [← Nat.cast_lt (α := ℝ), Nat.cast_ofNat] at c d
  --> c : 36100000000000000 < ↑x ∧ ↑x < 108000000000000000
  --> d : 36100000000000000 < ↑y ∧ ↑y < 108000000000000000
  simp only [Ap, vl, abs_le, bv, map_add, map_smul, smul_eq_mul, sg] at a b ⊢
  --> a : -(1820 / 2 ^ 56) ≤ ↑x / 2 ^ 56 - 1 - (ip (rown g n)) (ch g 0 j) / 2 ∧ ↑x / 2 ^ 56 - 1 - (ip (rown g n)) (ch g 0 j) / 2 ≤ 1820 / 2 ^ 56
  --> b : -(1820 / 2 ^ 56) ≤ ↑y / 2 ^ 56 - 1 - (ip (rown g n)) (ch g 1 j) / 2 ∧ ↑y / 2 ^ 56 - 1 - (ip (rown g n)) (ch g 1 j) / 2 ≤ 1820 / 2 ^ 56
  --> ⊢ (long)
  split_ifs <;> rw [Nat.cast_sub (by rw [← Nat.cast_le (α := ℝ)]; push_cast; linarith)] <;> push_cast <;> refine ⟨⟨?_, ?_⟩, ?_, ?_⟩ <;> linarith
lemma eta_ok {r} (he : e < 2) (h : Rem g e r) : ∑ n ∈ range NR, sw g 1 n ^ 2 * ip (rown g n) r ^ 2 ≤ eta g e * S0 r r := by
  have d (R) : ip R r ^ 2 ≤ GP g e R R * S0 r r := by
    have := discrim_le_zero (a := GP g e R R) (b := -2 * ip R r) (c := S0 r r) fun t => by linarith [H.dual he h R t]
    --> this : discrim (((GP g e) R) R) (-2 * (ip R) r) ((S0 r) r) ≤ 0
    rw [discrim] at this; /-> this : (-2 * (ip R) r) ^ 2 - 4 * ((GP g e) R) R * (S0 r) r ≤ 0 -/ linarith
  refine (sle fun n _ => mul_le_mul_of_nonneg_left (d _) (sq_nonneg _)).trans ?_
  --> ⊢ ∑ i ∈ range NR, sw g 1 i ^ 2 * (((GP g e) (rown g i)) (rown g i) * (S0 r) r) ≤ eta g e * (S0 r) r
  simp only [← mul_assoc, ← sum_mul]
  --> ⊢ (∑ i ∈ range NR, sw g 1 i ^ 2 * ((GP g e) (rown g i)) (rown g i)) * (S0 r) r ≤ eta g e * (S0 r) r
  refine mul_le_mul_of_nonneg_right (le_trans (le_of_eq ?_) (sub_le_sub_left (sle fun l hl => (gram_err (R := NR) (N := l + 1) (fun n hn j hj => H.XA_ok i2 e n hn j ◇) (XM_ok ◇ ⟨H.lt, he, i2⟩) (Li g e l)).2) _)) (H.S_nn r)
  --> ⊢ ∑ i ∈ range NR, … = (tr1 g 0 + sg e * tr1 g 1) / 2 - ∑ i ∈ range M, ∑ n ∈ range NR, mv (i + 1) (ZX g e 1) (Li g e i) n ^ 2
  rw [← H.tr_ok z2, ← H.tr_ok i2, sum_comm, mul_sum, ← sum_add_distrib, sum_div, ← sum_sub_distrib]
  --> ⊢ … = ∑ x ∈ range NR, ((sw g 1 x ^ 2 * (GR (rown g x)) ((ms 0) (rown g x)) + sg e * (sw g 1 x ^ 2 * (GR (rown g x)) ((ms 1) (rown g x)))) / 2 - ∑ x_1 ∈ range M, mv (x_1 + 1) (ZX g e 1) (Li g e x_1) x ^ 2)
  refine sc fun n _ => ?_
  --> n : ℕ;  x✝ : n < NR
  --> ⊢ sw g 1 n ^ 2 * ((GP g e) (rown g n)) (rown g n) = (sw g 1 n ^ 2 * (GR (rown g n)) ((ms 0) (rown g n)) + sg e * (sw g 1 n ^ 2 * (GR (rown g n)) ((ms 1) (rown g n)))) / 2 - ∑ x ∈ range M, mv (x + 1) (ZX g e 1) (Li g e x) n ^ 2
  rw [GP_def, mul_sub, mul_sum]; refine congrArg₂ _ (by ring) (sc fun l hl => ?_)
  --> l : ℕ;  hl : l < M
  --> ⊢ sw g 1 n ^ 2 * ((ip (rown g n)) (bn g e l) * (ip (rown g n)) (bn g e l)) = mv (l + 1) (ZX g e 1) (Li g e l) n ^ 2
  rw [show mv (l + 1) (ZX g e 1) (Li g e l) n = sw g 1 n * ip (rown g n) (bn g e l) by rw [bn, lc_r, mul_sum]; exact sc fun j _ => by rw [ZX, if_pos ◇, mul_assoc]]; /-> ⊢ … = (sw g 1 n * (ip (rown g n)) (bn g e l)) ^ 2 -/ ring
lemma rows {r} (he : e < 2) (h : Rem g e r) (x : ℕ → ℝ) :
    ∑ k ∈ range K, ∑ m ∈ range (NP + nq g k), (Gam g k m * ip (rowf g k m) (lc M x (bv g e) + r) ^ 2 + 2 * ip (rowf g k m) (lc M x (bv g e) + r) * mv NE (nu g k) (fun i => x (M + i)) m)
    + BF NE NE (As2 g) (fun i => x (M + i)) (fun i => x (M + i)) ≤ BF NE NE (Ass g) (fun i => x (M + i)) (fun i => x (M + i)) +
    ((1.0000002 * BF (M + NE) (M + NE) (XM g e 0) x x + 40 * err (M + NE) * ∑ i ∈ range (M + NE), x i ^ 2) + eta g e * S0 r r) := by
  unfold As2
  --> ⊢ (… + BF NE NE (fun i j => Ass g i j + ∑ n ∈ range NR, Gr g n * (nr g n i * nr g n j)) (fun i => x (M + i)) fun i => x (M + i)) ≤ …
  rw [← H.flat, BF_add, add_left_comm, BF_sum]
  --> ⊢ … + (∑ n ∈ range NR, (Gam g (rk g n) (rm g n) * (ip (rowf g (rk g n) (rm g n))) (lc M x (bv g e) + r) ^ 2 + 2 * (ip (rowf g (rk g n) (rm g n))) (lc M x (bv g e) + r) * mv NE (nu g (rk g n)) (fun i => x (M + i)) (rm g n)) + ∑ a ∈ range NR, BF NE NE (fun i j => Gr g a * (nr g a i * nr g a j)) (fun i => x (M + i)) fun i => x (M + i)) ≤ (BF NE NE (Ass g) (fun i => x (M + i)) fun i => x (M + i)) + …
  refine add_le_add le_rfl (le_trans ?_ (add_le_add (gram_err2 (H.XA_ok z2 e) (XM_ok ◇ ⟨H.lt, he, z2⟩) x).1 (H.eta_ok he h)))
  --> ⊢ … ≤ ∑ n ∈ range NR, mv (M + NE) (ZX g e 0) x n ^ 2 + ∑ n ∈ range NR, sw g 1 n ^ 2 * (ip (rown g n)) r ^ 2
  simp only [← sum_add_distrib]; refine sle fun n hn => ?_
  --> n : ℕ;  hn : n < NR
  --> ⊢ (… + … + BF NE NE (fun i j => Gr g n * (nr g n i * nr g n j)) (fun i => x (M + i)) fun i => x (M + i)) ≤ mv (M + NE) (ZX g e 0) x n ^ 2 + …
  obtain ⟨-, a, b, -⟩ := H.f17 n hn
  --> a : 0 < Gr g n;  b : 0 < tt g n
  have e1 : mv (M + NE) (ZX g e 0) x n = sw g 0 n * (ip (rown g n) (lc M x (bv g e)) + ∑ i ∈ range NE, nr g n i * x (M + i)) := by
    rw [mv, sum_range_add, mul_add, lc_r, mul_sum, mul_sum]; /-> ⊢ ∑ x_1 ∈ range M, ZX g e 0 n x_1 * x x_1 + ∑ x_1 ∈ range NE, ZX g e 0 n (M + x_1) * x (M + x_1) = ∑ i ∈ range M, sw g 0 n * ((ip (rown g n)) (bv g e i) * x i) + ∑ i ∈ range NE, sw g 0 n * (nr g n i * x (M + i)) -/ exact congrArg₂ _ (sc fun i h => by simp [ZX, h, mul_assoc]) (by simp [ZX, mul_assoc])
  have e2 : mv NE (nu g (rk g n)) (fun i => x (M + i)) (rm g n) = Gr g n * ∑ i ∈ range NE, nr g n i * x (M + i) := by
    rw [mul_sum]; /-> ⊢ mv NE (nu g (rk g n)) (fun i => x (M + i)) (rm g n) = ∑ i ∈ range NE, Gr g n * (nr g n i * x (M + i)) -/ exact sc fun _ _ => by rw [nr]; /-> x✝ : x✝¹ < NE  ⊢ nu g (rk g n) (rm g n) x✝¹ * (fun i => x (M + i)) x✝¹ = Gr g n * (1 / Gr g n * nu g (rk g n) (rm g n) x✝¹ * x (M + x✝¹)) -/ field_simp
  rw [BF_mul, BF_one, e1, e2, ← rown, ← Gr, map_add, mul_pow, sw, sw, if_pos rfl, if_neg one_ne_zero, sq_sqrt (by positivity), sq_sqrt (by positivity)]
  generalize ip (rown g n) r = y, ip (rown g n) _ = z, ∑ i ∈ range NE, nr g n i * x (M + i) = v
  --> y z v : ℝ
  --> ⊢ Gr g n * (z + y) ^ 2 + 2 * (z + y) * (Gr g n * v) + Gr g n * (v * v) ≤ (Gr g n + Gr g n ^ 2 / tt g n) * (z + v) ^ 2 + (Gr g n + tt g n) * y ^ 2
  field_simp; /-> ⊢ Gr g n * ((z + y) * (z + y + 2 * v) + v ^ 2) * tt g n ≤ Gr g n * (tt g n + Gr g n) * (z + v) ^ 2 + y ^ 2 * tt g n * (Gr g n + tt g n) -/ linarith only [sq_nonneg (Gr g n * (z + v) - tt g n * y)]
end Ok
end HP
end
end

section
open MeasureTheory Finset Real
noncomputable section
namespace HP
open Numerics
def brk (g k : ℕ) := br NP (dp g k) (dq g k) (Cm g k) (Gj g (NS + k)) (Ph g k) (bt g k)
def ze (g e i : ℕ) := lc M1 (zeta g e i) (bv g e)
namespace Ok
variable {g : ℕ} (H : Ok g) {e k : ℕ}
include H
lemma br_ok (hk : k < K) (ψ : V) (s : ℕ → ℝ) (hs : ∀ i, ip (ev g i) ψ = s i) :
    2 * wt g k * la g k * ip (ml (Gj g (NS + (K + k))) (lc NP s (ev g))) ψ +
    wt g k * ∑ m ∈ range NP, (mv NE (Ue g k) s m * mv NE (PU g k) s m - cy g k m * (mv NE (gam g k) s m * mv NE (gam g k) s m)) ≤ wt g k * brk g k ψ +
    ∑ m ∈ range (NP + nq g k), (Gam g k m * ip (rowf g k m) ψ ^ 2 + 2 * ip (rowf g k m) ψ * mv NE (nu g k) s m) := by
  obtain ⟨z, hz⟩ : ∃ z : ℕ → ℝ, ∀ i, ip (ml (Gj g (NS + k)) (ev g i)) ψ = z i := ⟨_, fun _ => rfl⟩
  obtain ⟨y, hy⟩ : ∃ z : ℕ → ℝ, ∀ i, ip (ml (Gj g (NS + (K + k))) (ev g i)) ψ = z i := ⟨_, fun _ => rfl⟩
  have w0 := (H.f5 k hk).2.1
  --> w0 : 0 < wt g k
  have U (x m) : mv NE (Ue g k) x m = mv NP (Ue g k) x m := cut ◇ fun i => by split_ifs with h <;> simp [Ue, h]
  have C := compl (n := NP) (U := Ue g k) fun m hm l hl => by rw [← H.PhON hk m hm l hl, H.Ph_eq, H.Ph_eq, H.evP.lc]
  --> C : ∀ (x y : ℕ → ℝ), ∑ m ∈ range NP, mv NP (Ue g k) x m * mv NP (Ue g k) y m = ∑ i ∈ range NP, x i * y i
  have P (x m) : mv NE (FP g k) x m = la g k * mv NP (Ue g k) (mv NP (F2 g k) x) m := by
    rw [mv, mv, ← mvmv, mul_sum]; /-> ⊢ ∑ j ∈ range NE, FP g k m j * x j = ∑ i ∈ range NP, la g k * ((∑ b ∈ range NP, Ue g k m b * F2 g k b i) * x i) -/ exact cut ◇ fun i => by simp [FP, FU, mul_assoc]
  have Y : ∑ i ∈ range NP, s i * mv NP (F2 g k) z i = ∑ i ∈ range NP, z i * mv NP (F2 g k) s i := by
    simp only [mv, mul_sum]; /-> ⊢ ∑ i ∈ range NP, ∑ i_1 ∈ range NP, s i * (F2 g k i i_1 * z i_1) = ∑ i ∈ range NP, ∑ i_1 ∈ range NP, z i * (F2 g k i i_1 * s i_1) -/ exact sum_comm.trans (sc fun i _ => sc fun j _ => by rw [← H.F2_ok ◇, ← H.F2_ok ◇, ip_ml (H.cb ◇)]; /-> i : ℕ;  x✝¹ : i < NP;  j : ℕ;  x✝ : j < NP  ⊢ s j * ((ip ((ml (Gj g (NS + k))) (ev g i))) (ev g j) * z i) = z i * ((ip ((ml (Gj g (NS + k))) (ev g i))) (ev g j) * s j) -/ ring)
  have L (n) (A : ℕ → ℕ → ℝ) (m b) : ip (lc n (A m) b) ψ = mv n A (fun i => ip (b i) ψ) m := lc_l ..
  have Z : ∑ m ∈ range NP, -2 * wt g k * (mv NE (kap g k) z m * mv NP (Ue g k) s m) ≤ ∑ m ∈ range (nq g k), (Gam g k (NP + m) * ip (rowf g k (NP + m)) ψ ^ 2 + 2 * ip (rowf g k (NP + m)) ψ * mv NE (nu g k) s (NP + m)) := by
    rw [cut (g := fun m => 2 * ip (rowf g k (NP + m)) ψ * mv NE (nu g k) s (NP + m)) (H.f16.2.2 k hk).1]
    --> ⊢ ∑ i ∈ range (nq g k), 2 * (ip (rowf g k (NP + i))) ψ * mv NE (nu g k) s (NP + i) ≤ …
    · exact sle fun m _ => le_add_of_nonneg_left (by rw [Gam, if_neg ◇]; /-> m : ℕ;  x✝ : m < nq g k  ⊢ 0 ≤ wt g k / 2 * (ip (rowf g k (NP + m))) ψ ^ 2 -/ positivity)
    --> ⊢ ∀ (i : ℕ), -2 * wt g k * (mv NE (kap g k) z i * mv NP (Ue g k) s i) = if i < nq g k then 2 * (ip (rowf g k (NP + i))) ψ * mv NE (nu g k) s (NP + i) else 0
    intro m; rw [← U]; split_ifs with h
    --> m : ℕ;  h : m < nq g k
    --> ⊢ -2 * wt g k * (mv NE (kap g k) z m * mv NE (Ue g k) s m) = 2 * (ip (rowf g k (NP + m))) ψ * mv NE (nu g k) s (NP + m)
    · simp [rowf, lc_map, lc_l, hz, mv, RC, nu, mul_assoc, ← mul_sum]; /-> ⊢ wt g k * ((∑ j ∈ range NE, kap g k m j * z j) * ∑ j ∈ range NE, Ue g k m j * s j) = (∑ j ∈ range NE, kap g k m j * z j) * (wt g k * ∑ i ∈ range NE, Ue g k m i * s i) -/ ring
    --> m : ℕ;  h : ¬m < nq g k  ⊢ -2 * wt g k * (mv NE (kap g k) z m * mv NE (Ue g k) s m) = 0
    · simp [mv, kap, h]
  rw [sum_range_add, ← add_assoc (wt g k * _)]
  --> ⊢ … ≤ wt g k * brk g k ψ + ∑ x ∈ range NP, (Gam g k x * (ip (rowf g k x)) ψ ^ 2 + 2 * (ip (rowf g k x)) ψ * mv NE (nu g k) s x) + ∑ x ∈ range (nq g k), (Gam g k (NP + x) * (ip (rowf g k (NP + x))) ψ ^ 2 + 2 * (ip (rowf g k (NP + x))) ψ * mv NE (nu g k) s (NP + x))
  refine le_trans (le_of_eq ?_) (add_le_add le_rfl Z)
  --> ⊢ … = … + ∑ m ∈ range NP, -2 * wt g k * (mv NE (kap g k) z m * mv NP (Ue g k) s m)
  rw [lc_map, lc_l]; simp only [hy]
  --> ⊢ 2 * wt g k * la g k * ∑ x ∈ range NP, s x * y x + … = …
  rw [← add_sub_cancel_right (∑ i ∈ range NP, s i * y i) (∑ i ∈ range NP, s i * mv NP (F2 g k) z i)]
  --> ⊢ 2 * wt g k * la g k * (∑ i ∈ range NP, s i * y i + ∑ i ∈ range NP, s i * mv NP (F2 g k) z i - ∑ i ∈ range NP, s i * mv NP (F2 g k) z i) + … = …
  nth_rw 1 [Y]
  --> ⊢ 2 * wt g k * la g k * (∑ i ∈ range NP, s i * y i + ∑ i ∈ range NP, z i * mv NP (F2 g k) s i - …) + … = …
  rw [← C s y, ← C z, ← C s, brk, br]
  simp only [← sum_add_distrib, ← sum_sub_distrib]; rw [mul_sum, mul_sum, mul_sum]; simp only [← sum_add_distrib]
  refine sc fun m hm => ?_
  --> m : ℕ;  hm : m < NP  ⊢ (long)
  have g1 (x) : mv NE (gam g k) x m = mv NE (FP g k) x m - mv NE (kap g k) x m := by simp only [mv, gam, sub_mul, sum_sub_distrib]
  have g2 : mv NE (nu g k) s m = wt g k * (mv NE (FP g k) s m - (1 + cy g k m * la g k) * mv NE (gam g k) s m) := by
    simp only [mv, nu, if_pos hm, mul_assoc, sub_mul, ← mul_sum, sum_sub_distrib]
  have g3 : mv NE (RC g k) z m = mv NE (Ue g k) z m := by simp only [mv, RC, if_pos hm]
  have g4 : mv NE (Ue g k) s m * mv NE (PU g k) s m = ∑ l ∈ range NP, cp g k m l * (mv NE (Ue g k) s m * mv NE (Ue g k) s l) := by
    rw [show mv NE (PU g k) s m = _ from mvmv .., mul_sum]; /-> ⊢ ∑ i ∈ range NP, mv NE (Ue g k) s m * (cp g k m i * mv NE (Ue g k) s i) = … -/ exact sc fun _ _ => by ring
  simp only [H.Sig_ok hk, g4, cp, sub_mul _ (dl _ _ * _), sum_sub_distrib, mul_assoc (dl _ _), dl_sum hm]
  simp only [bt, map_sub, map_smul, LinearMap.sub_apply, LinearMap.smul_apply, smul_eq_mul, H.mlml hk]
  simp only [rowf, Ph, lc_map, L, hs, hz, hy, g1, g2, g3, P, U, Gam, if_pos hm, cy]; ring
lemma split (w x) : pot g NJ w x = pot g NS w x + ∑ k ∈ range K, (w (NS + k) * (Gj g (NS + k) x + Gj g (NS + k) (σ x)) + w (NS + K + k) * (Gj g (NS + (K + k)) x + Gj g (NS + (K + k)) (σ x))) := by
  rw [pot, show range NJ = range (NS + K + K) from congrArg _ ◇, sum_range_add, sum_range_add, add_assoc, ← sum_add_distrib]
  --> ⊢ ∑ x_1 ∈ range NS, w x_1 * (Gj g x_1 x + Gj g (NJ + x_1) x) + ∑ x_1 ∈ range K, (w (NS + x_1) * (Gj g (NS + x_1) x + Gj g (NJ + (NS + x_1)) x) + w (NS + K + x_1) * (Gj g (NS + K + x_1) x + Gj g (NJ + (NS + K + x_1)) x)) = …
  exact congrArg _ (sc fun k _ => by rw [H.Gσ ◇, H.Gσ ◇, add_assoc NS])
lemma Wd_ok {p ψ : V} (hp : p ∈ Sy e) (h : ψ ∈ Sy e) : ∑ k ∈ range K, 2 * wt g k * la g k * ip (ml (Gj g (NS + (K + k))) p) ψ = -2 * PF g NJ (Wt g 1) p ψ := by
  have : ml (pot g NJ (Wt g 1)) p = lc K (fun k => -wt g k * la g k / 2) fun k => ml (Gj g (NS + (K + k))) p + sg e • mi (ml (Gj g (NS + (K + k))) p) := by
    ext x; rw [ml_f (H.pcb le_rfl _), H.split, pot, sum_eq_zero fun j hj => by have := mem_range.1 hj; rw [Wt, if_neg ◇, if_pos ◇, zero_mul], zero_add, lc, V.sum, sum_mul]
    --> x : Space
    --> ⊢ ∑ i ∈ range K, (Wt g 1 (NS + i) * (Gj g (NS + i) x + Gj g (NS + i) (σ x)) + Wt g 1 (NS + K + i) * (Gj g (NS + (K + i)) x + Gj g (NS + (K + i)) (σ x))) * ↑p x = ∑ i ∈ range K, ↑((-wt g i * la g i / 2) • ((ml (Gj g (NS + (K + i)))) p + sg e • mi ((ml (Gj g (NS + (K + i)))) p))) x
    refine sc fun k hk => ?_
    --> k : ℕ;  hk : k < K
    --> ⊢ (Wt g 1 (NS + k) * (Gj g (NS + k) x + Gj g (NS + k) (σ x)) + Wt g 1 (NS + K + k) * (Gj g (NS + (K + k)) x + Gj g (NS + (K + k)) (σ x))) * ↑p x = ↑((-wt g k * la g k / 2) • ((ml (Gj g (NS + (K + k)))) p + sg e • mi ((ml (Gj g (NS + (K + k)))) p))) x
    have s : p (σ x) = sg e * p x := congrArg (V.f · x) (Sy_iff.1 hp)
    simp [ml_f (H.cb (j := NS + (K + k)) ◇), s, Wt, hk]; /-> ⊢ -(wt g k * la g k) / 2 * … * ↑p x = -(wt g k * la g k) / 2 * (Gj g (NS + (K + k)) x * ↑p x) + -(wt g k * la g k) / 2 * (sg e * (Gj g (NS + (K + k)) (σ x) * (sg e * ↑p x))) -/ rcases sg_c e with h | h <;> rw [h] <;> ring
  rw [PF, LinearMap.comp_apply, this, lc_l, mul_sum]; /-> ⊢ … = ∑ i ∈ range K, -2 * (-wt g i * la g i / 2 * (ip ((ml (Gj g (NS + (K + i)))) p + sg e • mi ((ml (Gj g (NS + (K + i)))) p))) ψ) -/ exact sc fun _ _ => by rw [HP.fold (ip_mi ..) h]; /-> x✝ : x✝¹ < K  ⊢ 2 * wt g x✝¹ * la g x✝¹ * (ip ((ml (Gj g (NS + (K + x✝¹)))) p)) ψ = -2 * (-wt g x✝¹ * la g x✝¹ / 2 * (2 * (ip ((ml (Gj g (NS + (K + x✝¹)))) p)) ψ)) -/ ring
lemma sector (he : e < 2) {ψ : V} (hn : ψ ∈ Ni) (hy : ψ ∈ Sy e) : 0 ≤ S0 ψ ψ - PF g NJ (Wt g 0) ψ ψ + ∑ k ∈ range K, wt g k * brk g k ψ + ∑ i ∈ range NZ, ip (ze g e i) ψ * ip (ze g e i) ψ := by
  obtain ⟨x, hx, ho⟩ : ∃ x : ℕ → ℝ, (∀ i, ip (ev g i) ψ = x (M + i)) ∧ ∀ a < M, S0 (bv g e a) (ψ - lc M x (bv g e)) = 0 := by
    obtain ⟨c, h⟩ := proj S0 (SS_comm _ _) H.S_nn (bv g e) M ψ
    --> c : ℕ → ℝ;  h : ∀ i < M, (S0 (bv g e i)) (ψ - lc M c (bv g e)) = 0
    exact ⟨fun i => if i < M then c i else ip (ev g (i - M)) ψ, by simp, by rwa [lc_c (d := c) fun _ h => if_pos h]⟩
  obtain ⟨r, hr, hψ⟩ : ∃ r, Rem g e r ∧ lc M x (bv g e) + r = ψ := ⟨_, ⟨sub_mem hn (H.lcN le_rfl ..), sub_mem hy (H.lcS le_rfl ..), ho⟩, by simp⟩
  have m1 : M1 ≤ M := ◇
  have ROW := H.rows he hr x
  have BR := sle fun k hk => H.br_ok hk ψ _ hx
  have AS : BF NE NE (Ass g) (fun i => x (M + i)) (fun i => x (M + i)) = ∑ k ∈ range K, wt g k * ∑ m ∈ range NP, (mv NE (Ue g k) (fun i => x (M + i)) m * mv NE (PU g k) (fun i => x (M + i)) m - cy g k m * (mv NE (gam g k) (fun i => x (M + i)) m * mv NE (gam g k) (fun i => x (M + i)) m)) := by
    unfold Ass; rw [BF_sum]; refine sc fun _ _ => ?_; rw [BF_mul, BF_sum]; refine congrArg _ (sc fun _ _ => ?_); rw [BF_sub, BF_mul, BF_one, BF_one]; rfl
  rw [hψ, AS] at ROW; clear AS
  have ee (i) : lc M1 (Ee g e i) (bv g e) = if par i = e then ev g i else 0 := by
    split_ifs with h
    --> h : par i = e  ⊢ lc M1 (Ee g e i) (bv g e) = ev g i
    · exact cut ◇ (by simp [Ee, h])
    --> h : ¬par i = e  ⊢ lc M1 (Ee g e i) (bv g e) = 0
    · simp [lc, Ee, h]
  have eo {i v} (hi : i < NE) (h : par i ≠ e) (k : v ∈ Sy e) : ip (ev g i) v = 0 := sy_orth (H.par2 hi) he h (H.lcS ◇ ..) k
  have dx {a} (h : a < M + NE) : mv (M + NE) dl x a = x a := dl_sum h x
  have ds {a} (h : a < NE) : mv (M + NE) (fun a => dl (M + a)) x a = x (M + a) := dl_sum ◇ x
  have hp : lc NP (fun i => x (M + i)) (ev g) = lc M1 (mv (M + NE) (Pm g e) x) (bv g e) := by
    rw [lc_c (n := M1) (c := mv (M + NE) (Pm g e) x) (d := fun a => ∑ i ∈ range NP, x (M + i) * Ee g e i a) fun a _ => (mvmv ..).trans (sc fun i _ => by rw [ds ◇, mul_comm]), lc_lc]
    --> ⊢ lc NP (fun i => x (M + i)) (ev g) = lc NP (fun i => x (M + i)) fun i => lc M1 (Ee g e i) (bv g e)
    refine sc fun i _ => ?_; simp only [ee]; split_ifs with h; rfl; /-> i : ℕ;  x✝ : i < NP;  h : ¬par i = e  ⊢ x (M + i) • ev g i = x (M + i) • 0 -/ simp [← hx, eo ◇ h hy]
  have hp2 : lc M1 (mv (M + NE) (Pm g e) x) (bv g e) = lc mp (mv (M + NE) (Pm g e) x) (bv g e) := cut ◇ fun a => by split_ifs with h <;> simp [mv, Pm, Ee, h]
  have hq : lc M1 (mv (M + NE) (Qm g e) x) (bv g e) + lc M1 (mv (M + NE) (Pm g e) x) (bv g e) = lc M1 (mv (M + NE) (L1 g e) x) (bv g e) := by
    rw [← eq_sub_iff_add_eq, ← lc_sub]; /-> ⊢ … = lc M1 (fun a => mv (M + NE) (L1 g e) x a - mv (M + NE) (Pm g e) x a) (bv g e) -/ exact lc_c (by simp [mv, Qm, sub_mul]) _
  have hu : lc M (mv (M + NE) dl x) (bv g e) = lc M x (bv g e) := lc_c (fun _ _ => dx ◇) _
  have hv : lc M x (bv g e) = lc M (mv (M + NE) (Um g e) x) (bv g e) + lc M1 (mv (M + NE) (L1 g e) x) (bv g e) := by
    rw [← sub_eq_iff_eq_add, ← hu, ← lc_cut m1, ← lc_sub]; /-> ⊢ lc M (fun a => mv (M + NE) dl x a - if a < M1 then mv (M + NE) (L1 g e) x a else 0) (bv g e) = … -/ exact lc_c (by simp [mv, Um, sub_mul]) _
  have hw : lc M (mv (M + NE) (fun b j => dl b j + Um g e b j) x) (bv g e) = lc M x (bv g e) + lc M (mv (M + NE) (Um g e) x) (bv g e) := by
    rw [← hu]; /-> ⊢ … = lc M (mv (M + NE) dl x) (bv g e) + … -/ simp only [lc, mv, add_mul, sum_add_distrib, add_smul]
  have cg (Q : V →ₗ[ℝ] V →ₗ[ℝ] ℝ) {n m : ℕ} {X : ℕ → ℕ → ℝ} (u v : ℕ → V) (A C Y : ℕ → ℕ → ℝ) (h : ∀ i < n, ∀ j < m, Q (u i) (v j) = X i j) (k : Y = fun i j => ∑ a ∈ range n, A a i * ∑ b ∈ range m, X a b * C b j) :
      BF (M + NE) (M + NE) Y x x = Q (lc n (mv (M + NE) A x) u) (lc m (mv (M + NE) C x) v) := by rw [k, BF_cg, BF_lc Q h]
  have y1 := cg (PF g NJ (Wt g 0)) (n := M1) (X := Wm g e) (bv g e) (bv g e) (L1 g e) (fun b j => dl b j + Um g e b j) (Y1 g e) (fun _ _ _ h => H.W3_ok 0 ◇ h) rfl
  --> y1 : BF (M + NE) (M + NE) (Y1 g e) x x = ((PF g NJ (Wt g 0)) (lc M1 (mv (M + NE) (L1 g e) x) (bv g e))) (lc M (mv (M + NE) (fun b j => dl b j + Um g e b j) x) (bv g e))
  have y2 := cg (PF g NJ (Wt g 1)) (n := mp) (X := Dm g e) (bv g e) (bv g e) (Pm g e) dl (Y2 g e) (fun _ _ _ h => H.W3_ok 1 ◇ h) rfl
  --> y2 : BF (M + NE) (M + NE) (Y2 g e) x x = ((PF g NJ (Wt g 1)) (lc mp (mv (M + NE) (Pm g e) x) (bv g e))) (lc M (mv (M + NE) dl x) (bv g e))
  have y3 := cg (PF g NS (A2 g)) (X := Am g e) (bv g e) (bv g e) (Um g e) (Um g e) (Y3 g e) (fun _ k _ h => H.Am_ok k h) rfl
  --> y3 : BF (M + NE) (M + NE) (Y3 g e) x x = ((PF g NS (A2 g)) (lc M (mv (M + NE) (Um g e) x) (bv g e))) (lc M (mv (M + NE) (Um g e) x) (bv g e))
  have y4 := cg (BB g 0) (n := M1) (m := M1) (X := Bm g e 0) (bv g e) (bv g e) (Qm g e) (Qm g e) (Y4 g e) (fun _ _ _ _ => H.Bm_ok e 0 ◇ ◇) rfl
  --> y4 : BF (M + NE) (M + NE) (Y4 g e) x x = ((BB g 0) (lc M1 (mv (M + NE) (Qm g e) x) (bv g e))) (lc M1 (mv (M + NE) (Qm g e) x) (bv g e))
  have y5 := cg (BB g 1) (n := M1) (m := M1) (X := Bm g e 1) (bv g e) (bv g e) (Pm g e) (Pm g e) (Y5 g e) (fun _ _ _ _ => H.Bm_ok e 1 ◇ ◇) rfl
  --> y5 : BF (M + NE) (M + NE) (Y5 g e) x x = ((BB g 1) (lc M1 (mv (M + NE) (Pm g e) x) (bv g e))) (lc M1 (mv (M + NE) (Pm g e) x) (bv g e))
  have y6 := cg (GP g e) (n := M1 * 3) (m := M1 * 3) (X := Gp g e) (RD g) (RD g) (Rm g e) (Rm g e) (Y6 g e) (fun a _ b _ => H.Gp_ok e a ◇ b ◇) rfl
  --> y6 : BF (M + NE) (M + NE) (Y6 g e) x x = ((GP g e) (lc (M1 * 3) (mv (M + NE) (Rm g e) x) (RD g))) (lc (M1 * 3) (mv (M + NE) (Rm g e) x) (RD g))
  have O (c b) (hb : b < M) : ip (lc M1 c (bv g e)) (bv g e b) = ∑ a ∈ range M1, c a * Om g e a b := (lc_l ..).trans (sc fun a _ => by rw [H.Om_ok ◇ hb])
  have y7 := cg ip (n := NE) (X := EO g e) (fun i => lc M1 (Ee g e i) (bv g e)) (bv g e) (Mm g e) dl (Y7 g e) (fun _ _ => O _) rfl
  --> y7 : BF (M + NE) (M + NE) (Y7 g e) x x = (ip (lc NE (mv (M + NE) (Mm g e) x) fun i => lc M1 (Ee g e i) (bv g e))) (lc M (mv (M + NE) dl x) (bv g e))
  have y8 := cg ip (n := NZ) (X := ZO g e) (ze g e) (bv g e) (Ms g e) dl (Y8 g e) (fun _ _ => O _) rfl
  --> y8 : BF (M + NE) (M + NE) (Y8 g e) x x = (ip (lc NZ (mv (M + NE) (Ms g e) x) (ze g e))) (lc M (mv (M + NE) dl x) (bv g e))
  have y9 : BF (M + NE) (M + NE) (Y9 g e) x x = BF NE NE (As2 g) (fun i => x (M + i)) (fun i => x (M + i)) := (BF_cg ..).trans (BF_c (fun _ _ _ _ => rfl) (fun _ => ds) fun _ => ds)
  have y0 : BF (M + NE) (M + NE) (fun i j => if i < M then if j < M then Numerics.Sm g e i j else 0 else 0) x x = S0 (lc M x (bv g e)) (lc M x (bv g e)) := by
    rw [BF_lc _ fun _ a _ b => H.Sm_ok a b]; refine cut ◇ fun i => ?_
    --> i : ℕ
    --> ⊢ x i * ∑ j ∈ range (M + NE), … i j * x j = if i < M then x i * ∑ j ∈ range M, (fun x x_1 => Numerics.Sm g e x x_1) i j * x j else 0
    dsimp only; split_ifs; exact congrArg _ (cut ◇ (by simp)); /-> h✝ : ¬i < M  ⊢ x i * ∑ x_1 ∈ range (M + NE), 0 * x x_1 = 0 -/ simp
  have hR : ip (lc (M1 * 3) (mv (M + NE) (Rm g e) x) (RD g)) r = PF g NV (vc g 0) (lc M1 (mv (M + NE) (L1 g e) x) (bv g e)) r + PF g NV (vc g 2) (lc M1 (mv (M + NE) (Pm g e) x) (bv g e)) r +
      ip (lc NE (mv (M + NE) (Mm g e) x) (fun i => lc M1 (Ee g e i) (bv g e)) - lc NZ (mv (M + NE) (Ms g e) x) (ze g e)) r := by
    unfold ze; rw [← lc_lc, ← lc_lc, ← lc_sub]; simp only [lc_l, blk, ← sum_add_distrib]
    --> ⊢ ∑ i ∈ range M1, ∑ j ∈ range 3, mv (M + NE) (Rm g e) x (i * 3 + j) * (ip (RD g (i * 3 + j))) r = ∑ x_1 ∈ range M1, (mv (M + NE) (L1 g e) x x_1 * ((PF g NV (vc g 0)) (bv g e x_1)) r + mv (M + NE) (Pm g e) x x_1 * ((PF g NV (vc g 2)) (bv g e x_1)) r + (∑ i ∈ range NE, mv (M + NE) (Mm g e) x i * Ee g e i x_1 - ∑ i ∈ range NZ, mv (M + NE) (Ms g e) x i * zeta g e i x_1) * (ip (bv g e x_1)) r)
    refine sc fun a ha => ?_
    --> a : ℕ;  ha : a < M1
    --> ⊢ ∑ j ∈ range 3, mv (M + NE) (Rm g e) x (a * 3 + j) * (ip (RD g (a * 3 + j))) r = mv (M + NE) (L1 g e) x a * ((PF g NV (vc g 0)) (bv g e a)) r + mv (M + NE) (Pm g e) x a * ((PF g NV (vc g 2)) (bv g e a)) r + (∑ i ∈ range NE, mv (M + NE) (Mm g e) x i * Ee g e i a - ∑ i ∈ range NZ, mv (M + NE) (Ms g e) x i * zeta g e i a) * (ip (bv g e a)) r
    have f {t} (ht : t < 3) : ip (RD g (a * 3 + t)) r = PF g NV (vc g t) (bv g e a) r / 2 := by
      rw [bv, ← H.mi_ch ◇, PF, HP.fold (H.pot_mi ◇ _ _ _) hr.s, RD, if_pos ◇, (◇ : (a * 3 + t) % 3 = t), (◇ : (a * 3 + t) / 3 = a)]; /-> ⊢ (ip ((ml (pot g NV (vc g t))) (ch g 0 a))) r = 2 * ((ip ∘ₗ ml (pot g NV (vc g t))) (ch g 0 a)) r / 2 -/ simp
    have o : PF g NV (vc g 1) (bv g e a) r = ip ((2:ℝ) • bv g e a) r := by
      refine congrArg (ip · r) ?_; ext y
      --> y : Space  ⊢ ↑((ml (pot g NV (vc g 1))) (bv g e a)) y = ↑(2 • bv g e a) y
      rw [ml_f (H.pcb ◇ _), pot, sc fun j hj => congrArg (· * (Gj g j y + Gj g (NJ + j) y)) (H.f24.2.2.1 j hj), dl_sum ◇, ← H.Gσ ◇]
      --> ⊢ (Gj g 0 y + Gj g 0 (σ y)) * ↑(bv g e a) y = ↑(2 • bv g e a) y
      norm_num [Gj, G_eq, (H.f7 0 z2 0 ◇).1, H.f11.1]
    rw [sum_range_succ _ 2, s2, f h0, f h1, f h2, o, ip.map_smul₂]
    --> ⊢ mv (M + NE) (Rm g e) x (a * 3 + 0) * (((PF g NV (vc g 0)) (bv g e a)) r / 2) + mv (M + NE) (Rm g e) x (a * 3 + 1) * (2 • (ip (bv g e a)) r / 2) + mv (M + NE) (Rm g e) x (a * 3 + 2) * (((PF g NV (vc g 2)) (bv g e a)) r / 2) = …
    simp only [mul_comm (mv _ (Mm g e) _ _), mul_comm (mv _ (Ms g e) _ _), ← mvmv]
    --> ⊢ … = … + (∑ j ∈ range (M + NE), (∑ b ∈ range NE, Ee g e b a * Mm g e b j) * x j - ∑ j ∈ range (M + NE), (∑ b ∈ range NZ, zeta g e b a * Ms g e b j) * x j) * (ip (bv g e a)) r
    simp [mv, Rm, (◇ : (a * 3 + 1) / 3 = a), (◇ : (a * 3 + 2) / 3 = a), mul_assoc, ← mul_sum, sub_mul]; ring
  obtain ⟨y, hyy⟩ : ∃ y : ℕ → ℝ, ∀ c, y c = 2 * Lam g c * ip (bxc g c) r / vol g c := ⟨_, fun _ => rfl⟩
  have P := BF_psd (H.f30 e he) fun i => if i < M + NE then x i else y (i - (M + NE))
  --> P : 0 ≤ BF (M + NE + B g) (M + NE + B g) (fun i j => if i < M + NE then if j < M + NE then Numerics.Top g e i j else 0 else if j < M + NE then -2 / bb g e * Mid g e (i - (M + NE)) j else Numerics.Bot g e (i - (M + NE)) (j - (M + NE))) (fun i => if i < M + NE then x i else y (i - (M + NE))) fun i => if i < M + NE then x i else y (i - (M + NE))
  rw [BF_blk, BF_c (A' := Top g e) (fun i a j b => by rw [if_pos a, if_pos b]) (fun _ _ => rfl) fun _ _ => rfl,
    BF_c (n := B g) (A' := fun c j => -2 / bb g e * Mid g e c j) (fun i a j b => by simp [b]) (fun _ _ => rfl) fun _ _ => rfl] at P
  --> P : 0 ≤ BF (M + NE) (M + NE) (Numerics.Top g e) x x + BF (B g) (M + NE) (fun c j => -2 / bb g e * Mid g e c j) y x + BF (B g) (B g) (fun c b => if M + NE + c < M + NE then if M + NE + b < M + NE then Numerics.Top g e (M + NE + c) (M + NE + b) else 0 else if M + NE + b < M + NE then -2 / bb g e * Mid g e (M + NE + c - (M + NE)) (M + NE + b) else Numerics.Bot g e (M + NE + c - (M + NE)) (M + NE + b - (M + NE))) y y
  unfold Numerics.Top at P
  simp only [add_lt_iff_neg_left, Nat.not_lt_zero, if_false, Nat.add_sub_cancel_left, Numerics.Bot, BF_add, BF_sub, BF_mul, BF_out, BF_dl] at P
  have z1 : BF (B g) (M + NE) (Mid g e) y x = GP g e (lc (B g) y fun c => RD g (M1 * 3 + c)) (lc (M1 * 3) (mv (M + NE) (Rm g e) x) (RD g)) := by
    rw [BF_lc _ fun a _ b _ => H.Gp_ok e (M1 * 3 + a) ◇ b ◇]; /-> ⊢ BF (B g) (M + NE) (Mid g e) y x = BF (B g) (M1 * 3) (fun a => Gp g e (M1 * 3 + a)) y (mv (M + NE) (Rm g e) x) -/ exact sc fun _ _ => congrArg _ (mvmv ..)
  have z2 := BF_lc (n := B g) (m := B g) _ (fun a _ b _ => H.Gp_ok e (M1 * 3 + a) ◇ (M1 * 3 + b) ◇) y y
  --> z2 : ((GP g e) (lc (B g) y fun a => RD g (M1 * 3 + a))) (lc (B g) y fun b => RD g (M1 * 3 + b)) = BF (B g) (B g) (fun a b => Gp g e (M1 * 3 + a) (M1 * 3 + b)) y y
  have z3 : BF (B g) (B g) (fun c b => dl c b * (vol g c / (2 * Lam g c))) y y + 2 * ∑ c ∈ range (B g), Lam g c * (ip (bxc g c) r ^ 2 / vol g c) = 2 * ip (lc (B g) y fun c => RD g (M1 * 3 + c)) r := by
    rw [lc_l, BF, mul_sum, mul_sum, ← sum_add_distrib]; refine sc fun c hc => ?_
    --> c : ℕ;  hc : c < B g
    --> ⊢ y c * ∑ j ∈ range (B g), dl c j * (vol g c / (2 * Lam g c)) * y j + 2 * (Lam g c * ((ip (bxc g c)) r ^ 2 / vol g c)) = 2 * (y c * (ip (RD g (M1 * 3 + c))) r)
    have := (H.f24.2.2.2 c hc).1
    --> this : 0 < Lam g c
    simp only [mul_assoc (dl _ _), dl_sum hc]; rw [RD, if_neg ◇, Nat.add_sub_cancel_left, hyy]; field_simp; /-> ⊢ (ip (bxc g c)) r ^ 2 * (1 + 1) / vol g c = 2 * (ip (bxc g c)) r ^ 2 / vol g c -/ ring
  have MM : ∑ a ∈ range NE, mv (M + NE) (Mm g e) x a * mv (M + NE) (fun a => dl (M + a)) x a = ip (lc NE (mv (M + NE) (Mm g e) x) fun i => lc M1 (Ee g e i) (bv g e)) ψ := by
    rw [lc_l]; refine sc fun i hi => ?_; rw [ds hi, ee, ← hx]; split_ifs with h; rfl; /-> i : ℕ;  hi : i < NE;  h : ¬par i = e  ⊢ mv (M + NE) (Mm g e) x i * (ip (ev g i)) ψ = mv (M + NE) (Mm g e) x i * (ip 0) ψ -/ simp [eo hi h hy]
  have ZZ : 2 * ip (lc NZ (mv (M + NE) (Ms g e) x) (ze g e)) ψ ≤ ∑ a ∈ range NZ, mv (M + NE) (Ms g e) x a * mv (M + NE) (Ms g e) x a + ∑ i ∈ range NZ, ip (ze g e i) ψ * ip (ze g e i) ψ := by
    rw [lc_l, mul_sum, ← sum_add_distrib]; /-> ⊢ ∑ i ∈ range NZ, 2 * (mv (M + NE) (Ms g e) x i * (ip (ze g e i)) ψ) ≤ ∑ x_1 ∈ range NZ, (mv (M + NE) (Ms g e) x x_1 * mv (M + NE) (Ms g e) x x_1 + (ip (ze g e x_1)) ψ * (ip (ze g e x_1)) ψ) -/ exact sle fun i _ => by rw [← mul_assoc, ← sq, ← sq]; /-> i : ℕ;  x✝ : i < NZ  ⊢ 2 * mv (M + NE) (Ms g e) x i * (ip (ze g e i)) ψ ≤ mv (M + NE) (Ms g e) x i ^ 2 + (ip (ze g e i)) ψ ^ 2 -/ exact two_mul_le_add_sq _ _
  have EN := H.env (H.lcS m1 e (mv (M + NE) (Qm g e) x)) (H.lcS m1 e (mv (M + NE) (Pm g e) x)) (H.lcS le_rfl e (mv (M + NE) (Um g e) x)) hr
  rw [sum_add_distrib, sum_add_distrib, hp, H.Wd_ok (H.lcS m1 ..) hy] at BR
  have SO := lc_z S0 hr.o x
  --> SO : (S0 (lc M x (bv g e))) r = 0
  rw [y0, y1, y2, y3, y4, y5, y6, y7, y8, y9, z1, ← z2, hw, hu, ← hp2] at P
  rw [hq] at EN
  obtain ⟨b0, b1⟩ := H.f28 e he
  --> b0 : 0 < bb g e;  b1 : bb g e + th + eta g e ≤ 1
  have DU (R T : V) : 2 * (ip R r + ip T r) ≤ bb g e * S0 r r + 1 / bb g e * (GP g e R R + 2 * GP g e T R + GP g e T T) := by
    have := H.dual he hr (R + T) (1 / bb g e)
    --> this : 2 * (1 / bb g e) * (ip (R + T)) r ≤ (S0 r) r + (1 / bb g e) ^ 2 * ((GP g e) (R + T)) (R + T)
    have c : GP g e R T = GP g e T R := by rw [GP_def, GP_def, GR_ms, GR_ms 1]; /-> ⊢ ((GR T) ((ms 0) R) + sg e * (GR T) ((ms 1) R)) / 2 - ∑ l ∈ range M, (ip R) (bn g e l) * (ip T) (bn g e l) = ((GR T) ((ms 0) R) + sg e * (GR T) ((ms 1) R)) / 2 - ∑ l ∈ range M, (ip T) (bn g e l) * (ip R) (bn g e l) -/ simp only [mul_comm]
    simp only [map_add, LinearMap.add_apply, c] at this
    --> this : 2 * (1 / bb g e) * ((ip R) r + (ip T) r) ≤ (S0 r) r + (1 / bb g e) ^ 2 * (((GP g e) R) R + ((GP g e) T) R + (((GP g e) T) R + ((GP g e) T) T))
    field_simp at this ⊢; /-> this : 2 * bb g e * ((ip R) r + (ip T) r) ≤ bb g e ^ 2 * (S0 r) r + …  ⊢ 2 * bb g e * ((ip R) r + (ip T) r) ≤ bb g e ^ 2 * (S0 r) r + … -/ linarith only [this]
  have DU := DU (lc (M1 * 3) (mv (M + NE) (Rm g e) x) (RD g)) (lc (B g) y fun c => RD g (M1 * 3 + c))
  have SS : S0 ψ ψ = S0 (lc M x (bv g e)) (lc M x (bv g e)) + S0 r r := by simp [← hψ, SO, show S0 r _ = 0 from (SS_comm ..).trans SO]
  have WW {u v w : V} (a : u + r = ψ) (b : u = v + w) : PF g NJ (Wt g 0) ψ ψ = PF g NJ (Wt g 0) w (u + v) + 2 * PF g NJ (Wt g 0) w r + PF g NJ (Wt g 0) (v + r) (v + r) := by
    simp only [← a, b, map_add, LinearMap.add_apply, H.PF_comm le_rfl _ v w, H.PF_comm le_rfl _ r w]; ring
  have I (v) : ip v ψ = ip v (lc M x (bv g e)) + ip v r := by rw [← hψ, map_add]
  have I2 (v) : PF g NJ (Wt g 1) v ψ = PF g NJ (Wt g 1) v (lc M x (bv g e)) + PF g NJ (Wt g 1) v r := by rw [← hψ, map_add]
  rw [I2] at BR; rw [I] at MM ZZ; rw [LinearMap.map_sub₂] at hR
  --> hR : … = … + ((ip …) r - (ip (lc NZ (mv (M + NE) (Ms g e) x) (ze g e))) r)
  --> MM : … = … (lc M x (bv g e)) + (ip (lc NE (mv (M + NE) (Mm g e) x) fun i => lc M1 (Ee g e i) (bv g e))) r
  --> ZZ : 2 * (… (lc M x (bv g e)) + (ip (lc NZ (mv (M + NE) (Ms g e) x) (ze g e))) r) ≤ …
  linear_combination P + ROW + BR + EN + DU + mul_le_mul_of_nonneg_right b1 (H.S_nn r) + WW hψ hv - SS + 2 * MM + ZZ - 2 * hR + z3
end Ok
end HP
end
end

section
open MeasureTheory Finset Real
noncomputable section
namespace HP
open Numerics
def WW (g : ℕ) (x : Space) := kS - kp g - pot g NJ (Wt g 0) x
def hart (g : ℕ) (x : Space) := ∑ k ∈ range K, wt g k * av g k * (Gj g (NS + k) x + Gj g (NS + k) (σ x))
def Rn (g n : ℕ) : Space := pt fun d => sd d ^ (n / 2) * az g (n % 2) d
def nucs (g : ℕ) : List (ℝ × Space) := [(8, Rn g 0), (1, Rn g 1), (8, Rn g 2), (1, Rn g 3)]
def wp1 (g s : ℕ) (x : Space) := ∑ j ∈ range (4 + 4), wv g s j * Gj g (wj s j) x
def kk (g : ℕ) (x y : Space) := ∑ k ∈ range K, wt g k * (Gj g (NS + k) x * Gj g (NS + k) y + Gj g (NS + k) (σ x) * Gj g (NS + k) (σ y)) + ∑ s ∈ range 8, cw s * exp (-(be s / 2 * ‖x - y‖ ^ 2))
lemma pairs (f : Fin 18 → Fin 18 → ℝ) (h : ∀ i j, f i j = f j i) : ∑ i, ∑ j, f i j = ∑ i, f i i + 2 * ∑ i, ∑ j ∈ Iio i, f i j := by
  have e (i j) : f i j = (if i = j then f i j else 0) + ((if j ∈ Iio i then f i j else 0) + if i ∈ Iio j then f j i else 0) := by
    simp only [mem_Iio, h j i]; /-> ⊢ f i j = (if i = j then f i j else 0) + ((if j < i then f i j else 0) + if i < j then f i j else 0) -/ grind
  rw [sum_congr rfl fun i _ => sum_congr rfl fun j _ => e i j]
  --> ⊢ ∑ i, ∑ j, ((if i = j then f i j else 0) + ((if j ∈ Iio i then f i j else 0) + if i ∈ Iio j then f j i else 0)) = …
  simp only [sum_add_distrib]; rw [sum_comm (f := fun i j => if i ∈ Iio j then f j i else 0)]
  --> ⊢ (∑ x, ∑ x_1, if x = x_1 then f x x_1 else 0) + ((∑ x, ∑ x_1, if x_1 ∈ Iio x then f x x_1 else 0) + ∑ y, ∑ x, if x ∈ Iio y then f y x else 0) = …
  simp only [sum_ite_eq, mem_univ, if_true, Fintype.sum_ite_mem, two_mul]
namespace Ok
variable {g : ℕ} (H : Ok g) {k : ℕ}
include H
lemma wcb : CB (WW g) := by
  have := (CB.const (kS - kp g)).add ((CB.const (-1)).mul (H.pcb le_rfl (Wt g 0)))
  --> this : CB fun x => kS - kp g + -1 * pot g NJ (Wt g 0) x
  simp only [neg_one_mul, ← sub_eq_add_neg] at this; /-> this : CB fun x => kS - kp g - pot g NJ (Wt g 0) x -/ exact this
lemma one {ψ : V} (h : ψ ∈ Ni) : 0 ≤ tau * KK ψ ψ + ip (ml (fun x => WW g x + kp g) ψ) ψ + ∑ k ∈ range K, wt g k / 2 * (brk g k ψ + brk g k (mi ψ)) +
    ∑ e ∈ range 2, ∑ i ∈ range NZ, ip (ze g e i) ψ * ip (ze g e i) ψ := by
  have n (e) := Ni.smul_mem (1 / 2) (Ni.add_mem h (Ni.smul_mem (sg e) (mi_Ni h)))
  --> n : ∀ (e : ℕ), (1 / 2) • (ψ + sg e • mi ψ) ∈ Ni
  have s (e) := (Sy e).smul_mem (1 / 2) (sy_mem e ψ)
  --> s : ∀ (e : ℕ), (1 / 2) • (ψ + sg e • mi ψ) ∈ Sy e
  have : tau * KK ψ ψ + ip (ml (fun x => WW g x + kp g) ψ) ψ = S0 ψ ψ - PF g NJ (Wt g 0) ψ ψ := by
    rw [show ml (fun x => WW g x + kp g) ψ = kS • ψ - ml (pot g NJ (Wt g 0)) ψ by ext; rw [ml_f (H.wcb.add (.const _))]; simp [ml_f (H.pcb le_rfl _), WW]; /-> x✝ : Space  ⊢ (kS - kp g - pot g NJ (Wt g 0) x✝ + kp g) * ↑ψ x✝ = kS * ↑ψ x✝ - pot g NJ (Wt g 0) x✝ * ↑ψ x✝ -/ ring]
    --> ⊢ tau * (KK ψ) ψ + (ip (kS • ψ - (ml (pot g NJ (Wt g 0))) ψ)) ψ = (S0 ψ) ψ - ((PF g NJ (Wt g 0)) ψ) ψ
    simp [S0, SS_def, PF]; /-> ⊢ tau * (KK ψ) ψ + (kS * (ip ψ) ψ - (ip ((ml (pot g NJ (Wt g 0))) ψ)) ψ) = tau * (KK ψ) ψ + kS * (ip ψ) ψ - (ip ((ml (pot g NJ (Wt g 0))) ψ)) ψ -/ ring
  rw [this]; clear this
  --> ⊢ 0 ≤ (S0 ψ) ψ - ((PF g NJ (Wt g 0)) ψ) ψ + … + …
  obtain ⟨u, v, a, b, c, d, e⟩ : ∃ u v, u ∈ Ni ∧ v ∈ Ni ∧ u ∈ Sy 0 ∧ v ∈ Sy 1 ∧ ψ = u + v := ⟨_, _, n 0, n 1, s 0, s 1, by simp [sg]; /-> ⊢ ψ = 2⁻¹ • ψ + 2⁻¹ • mi ψ + (2⁻¹ • ψ + -(2⁻¹ • mi ψ)) -/ module⟩
  have A := H.sector z2 a c; have C := H.sector i2 b d
  --> A : 0 ≤ (S0 u) u - ((PF g NJ (Wt g 0)) u) u + ∑ k ∈ range K, wt g k * brk g k u + ∑ i ∈ range NZ, (ip (ze g 0 i)) u * (ip (ze g 0 i)) u
  --> C : 0 ≤ (S0 v) v - ((PF g NJ (Wt g 0)) v) v + ∑ k ∈ range K, wt g k * brk g k v + ∑ i ∈ range NZ, (ip (ze g 1 i)) v * (ip (ze g 1 i)) v
  have mu : mi u = u := by simpa [sg] using Sy_iff.1 c
  have mv : mi v = -v := by simpa [sg] using Sy_iff.1 d
  have p (k) : wt g k / 2 * (brk g k (u + v) + brk g k (mi (u + v))) = wt g k * brk g k u + wt g k * brk g k v := by
    rw [map_add, mu, mv]
    --> ⊢ wt g k / 2 * (brk g k (u + v) + brk g k (u + -v)) = wt g k * brk g k u + wt g k * brk g k v
    simp only [brk, br, ← sum_add_distrib, mul_sum]; refine sc fun m _ => ?_
    --> m : ℕ;  x✝ : m < NP  ⊢ (long)
    rw [← mul_add, add_add_add_comm _ (Finset.sum _ _), add_add_add_comm _ (Finset.sum _ _), mul_add, mul_add (wt g k)]
    simp only [← sum_add_distrib, mul_sum, map_add, map_neg]
    exact congrArg₂ _ (by ring) (sc fun _ _ => by ring)
  have z0 (i) : ip (ze g 0 i) v = 0 := sy_orth z2 i2 (by simp) (H.lcS ◇ ..) d
  have z1 (i) : ip (ze g 1 i) u = 0 := sy_orth i2 z2 (by simp) (H.lcS ◇ ..) c
  have o1 : S0 (mi u) v = S0 u (mi v) := by simp only [S0, SS_def, KK_mi a b, ip_mi]
  have o2 := H.pot_mi le_rfl (Wt g 0) u v; rw [← PF] at o2
  --> o2 : ((PF g NJ (Wt g 0)) (mi u)) v = ((PF g NJ (Wt g 0)) u) (mi v)
  rw [mu, mv, map_neg] at o1 o2
  --> o1 : (S0 u) v = -(S0 u) v;  o2 : ((PF g NJ (Wt g 0)) u) v = -((PF g NJ (Wt g 0)) u) v
  rw [e]; simp only [p]; simp only [s2, sum_add_distrib, map_add, LinearMap.add_apply, z0, z1, add_zero, zero_add]
  --> ⊢ 0 ≤ (S0 u) u + (S0 v) u + ((S0 u) v + (S0 v) v) - (((PF g NJ (Wt g 0)) u) u + ((PF g NJ (Wt g 0)) v) u + (((PF g NJ (Wt g 0)) u) v + ((PF g NJ (Wt g 0)) v) v)) + (∑ x ∈ range K, wt g x * brk g x u + ∑ x ∈ range K, wt g x * brk g x v) + (∑ x ∈ range NZ, (ip (ze g 0 x)) u * (ip (ze g 0 x)) u + ∑ x ∈ range NZ, (ip (ze g 1 x)) v * (ip (ze g 1 x)) v)
  linarith only [A, C, o1, o2, H.PF_comm le_rfl (Wt g 0) u v, show S0 u v = S0 v u from SS_comm ..]
lemma kern {x y : Space} (h : x ≠ y) : kk g x y ≤ 1 / ‖x - y‖ + 0.000000001 := by
  refine le_trans ?_ (rad_ker (F := ker) (q := q3) (N := NG) (fun u v l => add_le_add
    (rad_anti (fun s hs => ⟨(H.f8 s hs).2.2.2.1, (half_pos (H.f8 s hs).1).le⟩) l) (rad_anti (fun s hs => ⟨(H.f9 s hs).2.1, (half_pos (H.f9 s hs).1).le⟩) l))
    (by norm_num) ◇ (by simp [q3]) (fun _ => by unfold q3; positivity) H.f12.1 H.f12.2 _ (norm_sub_pos_iff.2 h))
  --> ⊢ kk g x y ≤ ker (‖x - y‖ ^ 2)
  refine add_le_add (le_trans ?b (sle fun s hs => le_trans (mul_le_mul_of_nonneg_left (lattice (h := Numerics.lh s / 10000) (H.f8 s hs).1 (div_pos (H.f8 s hs).2.1 (by simp))
    {n ∈ range (K * 2) | scale g (n / 2) = s} (fun n d => sit g (n / 2) (n % 2) d) 99.5 ?_ x y) (H.f8 s hs).2.2.1) (by rw [← mul_assoc]; exact mul_le_mul_of_nonneg_right (H.f8 s hs).2.2.2.2 (exp_pos _).le))) le_rfl
  swap
  --> s : ℕ;  hs : s < 6
  --> ⊢ Set.InjOn (fun k => (sit g (k / 2) (k % 2) 0, sit g (k / 2) (k % 2) 1, sit g (k / 2) (k % 2) 2)) ↑({n ∈ range (K * 2) | scale g (n / 2) = s})
  · intro a ha b hb e
    --> a : ℕ;  ha : a ∈ ↑({n ∈ range (K * 2) | scale g (n / 2) = s});  b : ℕ
    --> hb : b ∈ ↑({n ∈ range (K * 2) | scale g (n / 2) = s})
    --> e : (fun k => (sit g (k / 2) (k % 2) 0, sit g (k / 2) (k % 2) 1, sit g (k / 2) (k % 2) 2)) a = (fun k => (sit g (k / 2) (k % 2) 0, sit g (k / 2) (k % 2) 1, sit g (k / 2) (k % 2) 2)) b
    --> ⊢ a = b
    simp only [coe_filter, mem_range, Set.mem_setOf_eq, Prod.mk.injEq] at ha hb e
    --> ha : a < K * 2 ∧ scale g (a / 2) = s;  hb : b < K * 2 ∧ scale g (b / 2) = s
    --> e : sit g (a / 2) (a % 2) 0 = sit g (b / 2) (b % 2) 0 ∧ sit g (a / 2) (a % 2) 1 = sit g (b / 2) (b % 2) 1 ∧ sit g (a / 2) (a % 2) 2 = sit g (b / 2) (b % 2) 2
    have := H.f6 a ha.1 b hb.1; /-> this : site g (a / 2) 0 ≤ 199 ∧ site g (a / 2) 1 ≤ 199 ∧ (a = b ∨ scale g (a / 2) ≠ scale g (b / 2) ∨ sit g (a / 2) (a % 2) 0 ≠ sit g (b / 2) (b % 2) 0 ∨ sit g (a / 2) (a % 2) 1 ≠ sit g (b / 2) (b % 2) 1 ∨ sit g (a / 2) (a % 2) 2 ≠ sit g (b / 2) (b % 2) 2) -/ omega
  --> ⊢ ∑ k ∈ range K, wt g k * (Gj g (NS + k) x * Gj g (NS + k) y + Gj g (NS + k) (σ x) * Gj g (NS + k) (σ y)) ≤ ∑ i ∈ range 6, cmax i * ∑ k ∈ range (K * 2) with scale g (k / 2) = i, G (al i) (fun d => (↑(sit g (k / 2) (k % 2) d) - 99.5) * (Numerics.lh i / 10000)) x * G (al i) (fun d => (↑(sit g (k / 2) (k % 2) d) - 99.5) * (Numerics.lh i / 10000)) y
  simp only [sum_filter, mul_sum]; rw [sum_comm, blk]; refine sle fun k hk => ?_
  --> k : ℕ;  hk : k < K
  --> ⊢ … ≤ ∑ j ∈ range 2, ∑ x_1 ∈ range 6, cmax x_1 * if scale g ((k * 2 + j) / 2) = x_1 then G (al x_1) (fun d => (↑(sit g ((k * 2 + j) / 2) ((k * 2 + j) % 2) d) - 99.5) * (Numerics.lh x_1 / 10000)) x * G (al x_1) (fun d => (↑(sit g ((k * 2 + j) / 2) ((k * 2 + j) % 2) d) - 99.5) * (Numerics.lh x_1 / 10000)) y else 0
  obtain ⟨a, -, b, c, -, d⟩ := H.f5 k hk
  --> a : scale g k < 6;  b : wt g k ≤ cmax (scale g k);  c : ja g (NS + k) = al (scale g k)
  --> d : ∀ d < 3, ju g (NS + k) d = (↑(site g k d) - 99.5) * Numerics.lh (scale g k) ∧ ju g (NS + K + k) d = ju g (NS + k) d
  have e {t} (ht : t < 2) : G (al (scale g k)) (fun d => (sit g k t d - 99.5) * (Numerics.lh (scale g k) / 10000)) = Gj g (t * NJ + (NS + k)) := by
    have l := H.f6 (k * 2) ◇ (k * 2) ◇; simp at l
    --> l : site g k 0 ≤ 199 ∧ site g k 1 ≤ 199
    ext x; /-> h : x✝ ≠ y  ⊢ G (al (scale g k)) (fun d => …) x = Gj g (t * NJ + (NS + k)) x -/ interval_cases t <;> simp [Gj, G, jz, H.f4 (NS + k) ◇, c, d, sit, sd, Nat.cast_sub l.1, Nat.cast_sub l.2] <;> norm_num <;> ring_nf
  simp only [s2, mul_ite, mul_zero, sum_ite_eq, (◇ : (k * 2 + 0) / 2 = k), (◇ : (k * 2 + 1) / 2 = k), (◇ : (k * 2 + 0) % 2 = 0), (◇ : (k * 2 + 1) % 2 = 1), mem_range, a, if_true, e z2, e i2]
  --> ⊢ … ≤ cmax (scale g k) * (Gj g (0 * NJ + (NS + k)) x * Gj g (0 * NJ + (NS + k)) y) + cmax (scale g k) * (Gj g (1 * NJ + (NS + k)) x * Gj g (1 * NJ + (NS + k)) y)
  simp only [zero_mul, zero_add, one_mul, ← H.Gσ (j := NS + k) ◇, ← mul_add]
  --> ⊢ … ≤ cmax (scale g k) * (Gj g (NS + k) x * Gj g (NS + k) y + Gj g (NS + k) (σ x) * Gj g (NS + k) (σ y))
  exact mul_le_mul_of_nonneg_right b (by simp only [Gj, G_eq]; /-> ⊢ 0 ≤ rexp (-(ja g (NS + k) * ‖x - pt (jz g (NS + k))‖ ^ 2)) * rexp (-(ja g (NS + k) * ‖y - pt (jz g (NS + k))‖ ^ 2)) + rexp (-(ja g (NS + k) * ‖σ x - pt (jz g (NS + k))‖ ^ 2)) * rexp (-(ja g (NS + k) * ‖σ y - pt (jz g (NS + k))‖ ^ 2)) -/ positivity)
lemma nuc {x : Space} {a} (ha : a < 2) (h : 0 < ‖x - Rn g a‖) : 1 / ‖x - Rn g a‖ ≤ ∑ j ∈ range NS, nuw a j * Gj g j x + eH a * (‖x - Rn g a‖ ^ 2)⁻¹ := by
  obtain ⟨p, q, r⟩ := H.f11.2 a ha
  --> p : q2 0 ≤ eH a;  q : 1 / q2 NG ≤ nuw a 0
  --> r : ∀ i < NG, 1 / q2 i ≤ ∑ j ∈ range NS, nuw a j * rexp (-(ja 0 j * q2 (i + 1) ^ 2)) + eH a / q2 (i + 1) ^ 2
  refine (rad_nuc (q := q2) (n := NS) (w := nuw a) (a := ja 0) (fun j hj => ⟨(H.f7 a ha j hj).2.1, (H.f7 a ha j hj).1 ▸ (H.f3 j ◇).1⟩) ◇ H.f11.1 ◇ p (fun _ => by unfold q2; positivity) q r _ h).trans_eq (congrArg₂ _ (sc fun j hj => ?_) (div_eq_mul_inv ..))
  --> j : ℕ;  hj : j < NS  ⊢ nuw a j * rexp (-(ja 0 j * ‖x - Rn g a‖ ^ 2)) = nuw a j * Gj g j x
  obtain ⟨e, -, k | k | k⟩ := H.f7 a ha j hj <;> simp [Gj, G_eq, ← e, k, Rn, pt, jz, az, Nat.div_eq_of_lt ha, Nat.mod_eq_of_lt ha]
lemma loc {x : Space} (h : ∀ n, x ≠ Rn g n) : WW g x + ((nucs g).map fun n => n.1 / ‖x - n.2‖).sum + kk g x x / 2 ≤ hart g x + ∑ s ∈ range 8, cw s * wp1 g s x + (∑ s ∈ range 8, cw s) / 2 +
    (8 * eH 0 * ((‖x - Rn g 0‖ ^ 2)⁻¹ + (‖x - Rn g 2‖ ^ 2)⁻¹) + eH 1 * ((‖x - Rn g 1‖ ^ 2)⁻¹ + (‖x - Rn g 3‖ ^ 2)⁻¹)) := by
  have m {a} (ha : a < 2) : ‖σ x - Rn g a‖ = ‖x - Rn g (a + 2)‖ := by
    rw [← σ.norm_map, map_sub, σσ]; congr 2; ext d; /-> d : Fin 3  ⊢ (σ (Rn g a)).ofLp d = (Rn g (a + 2)).ofLp d -/ interval_cases a <;> fin_cases d <;> simp [Rn, σ_ap, pt, sd, sgd]
  have n {a} (ha : a < 2) := add_le_add (H.nuc ha (norm_sub_pos_iff.2 (h a))) (H.nuc (x := σ x) ha (by rw [m ha]; /-> a : ℕ;  ha : a < 2  ⊢ 0 < ‖x - Rn g (a + 2)‖ -/ exact norm_sub_pos_iff.2 (h _)))
  --> n : ∀ {a : ℕ}, a < 2 → 1 / ‖x - Rn g a‖ + 1 / ‖σ x - Rn g a‖ ≤ ∑ j ∈ range NS, nuw a j * Gj g j x + eH a * (‖x - Rn g a‖ ^ 2)⁻¹ + (∑ j ∈ range NS, nuw a j * Gj g j (σ x) + eH a * (‖σ x - Rn g a‖ ^ 2)⁻¹)
  have n0 := n z2; have n1 := n i2; rw [m z2] at n0; rw [m i2] at n1
  --> n0 : 1 / ‖x - Rn g 0‖ + 1 / ‖x - Rn g (0 + 2)‖ ≤ ∑ j ∈ range NS, nuw 0 j * Gj g j x + eH 0 * (‖x - Rn g 0‖ ^ 2)⁻¹ + (∑ j ∈ range NS, nuw 0 j * Gj g j (σ x) + eH 0 * (‖x - Rn g (0 + 2)‖ ^ 2)⁻¹)
  --> n1 : 1 / ‖x - Rn g 1‖ + 1 / ‖x - Rn g (1 + 2)‖ ≤ ∑ j ∈ range NS, nuw 1 j * Gj g j x + eH 1 * (‖x - Rn g 1‖ ^ 2)⁻¹ + (∑ j ∈ range NS, nuw 1 j * Gj g j (σ x) + eH 1 * (‖x - Rn g (1 + 2)‖ ^ 2)⁻¹)
  have p (w) : pot g NS w x = ∑ j ∈ range NS, w j * Gj g j x + ∑ j ∈ range NS, w j * Gj g j (σ x) := by
    rw [← sum_add_distrib]; /-> ⊢ pot g NS w x = ∑ x_1 ∈ range NS, (w x_1 * Gj g x_1 x + w x_1 * Gj g x_1 (σ x)) -/ exact sc fun j _ => by rw [H.Gσ ◇, mul_add]
  have w : pot g NS (Wt g 0) x = 8 * pot g NS (nuw 0) x + pot g NS (nuw 1) x - ∑ s ∈ range 8, cw s * wp1 g s x + (kS - kp g) := by
    rw [pot, sc (g := fun j => Wc g j * (Gj g j x + Gj g (NJ + j) x)) fun j hj => by rw [Wt, if_pos rfl, if_pos hj]]
    --> ⊢ ∑ i ∈ range NS, Wc g i * (Gj g i x + Gj g (NJ + i) x) = …
    simp only [Wc, add_mul, sub_mul, sum_add_distrib, sum_sub_distrib, mul_assoc, ← mul_sum, mvmv, mv, pot]
    refine congrArg₂ _ (congrArg _ (sc fun s hs => congrArg _ ?_)) ?_
    --> s : ℕ;  hs : s < 8
    --> ⊢ ∑ x_1 ∈ range 4, wq g s x_1 * ∑ x_2 ∈ range NS, dl (wi s x_1) x_2 * (Gj g x_2 x + Gj g (NJ + x_2) x) = wp1 g s x
    · rw [wp1, sum_range_add _ 4 4, ← sum_add_distrib]; /-> ⊢ … = ∑ x_1 ∈ range 4, (wv g s x_1 * Gj g (wj s x_1) x + wv g s (4 + x_1) * Gj g (wj s (4 + x_1)) x) -/ exact sc fun i hi => by rw [dl_sum ((H.f9 s hs).2.2 i hi).1]; /-> i : ℕ;  hi : i < 4  ⊢ wq g s i * (Gj g (wi s i) x + Gj g (NJ + wi s i) x) = wv g s i * Gj g (wj s i) x + wv g s (4 + i) * Gj g (wj s (4 + i)) x -/ simp [wv, wj, hi, mul_add]
    --> ⊢ (kS - kp g) / 2 * ∑ i ∈ range NS, dl 0 i * (Gj g i x + Gj g (NJ + i) x) = kS - kp g
    · rw [dl_sum ◇, ← H.Gσ ◇]; /-> ⊢ (kS - kp g) / 2 * (Gj g 0 x + Gj g 0 (σ x)) = kS - kp g -/ norm_num [Gj, G_eq, (H.f7 0 z2 0 ◇).1, H.f11.1]
  have s := H.split (Wt g 0) x
  --> s : pot g NJ (Wt g 0) x = pot g NS (Wt g 0) x + ∑ k ∈ range K, (Wt g 0 (NS + k) * (Gj g (NS + k) x + Gj g (NS + k) (σ x)) + Wt g 0 (NS + K + k) * (Gj g (NS + (K + k)) x + Gj g (NS + (K + k)) (σ x)))
  rw [sc (g := fun k => wt g k * (Gj g (NS + k) x * Gj g (NS + k) x + Gj g (NS + k) (σ x) * Gj g (NS + k) (σ x)) / 2 - wt g k * av g k * (Gj g (NS + k) x + Gj g (NS + k) (σ x))) fun k hk => by
    --> k : ℕ;  hk : k < K
    --> ⊢ Wt g 0 (NS + k) * (Gj g (NS + k) x + Gj g (NS + k) (σ x)) + Wt g 0 (NS + K + k) * (Gj g (NS + (K + k)) x + Gj g (NS + (K + k)) (σ x)) = wt g k * (Gj g (NS + k) x * Gj g (NS + k) x + Gj g (NS + k) (σ x) * Gj g (NS + k) (σ x)) / 2 - wt g k * av g k * (Gj g (NS + k) x + Gj g (NS + k) (σ x))
    have z : ¬NS + K + k < NS := ◇
    simp [Wt, hk, H.sqf hk, z]; ring, sum_sub_distrib, ← sum_div, w, p, p] at s
  simp only [WW, kk, hart, nucs, List.map, List.sum_cons, List.sum_nil, sub_self, norm_zero, zero_pow two_ne_zero, mul_zero, neg_zero, exp_zero, mul_one]
  --> ⊢ kS - kp g - pot g NJ (Wt g 0) x + (8 / ‖x - Rn g 0‖ + (1 / ‖x - Rn g 1‖ + (8 / ‖x - Rn g 2‖ + (1 / ‖x - Rn g 3‖ + 0)))) + (∑ k ∈ range K, wt g k * (Gj g (NS + k) x * Gj g (NS + k) x + Gj g (NS + k) (σ x) * Gj g (NS + k) (σ x)) + ∑ x ∈ range 8, cw x) / 2 ≤ ∑ k ∈ range K, wt g k * av g k * (Gj g (NS + k) x + Gj g (NS + k) (σ x)) + ∑ s ∈ range 8, cw s * wp1 g s x + (∑ x ∈ range 8, cw x) / 2 + …
  linear_combination 8 * n0 + n1 - s
lemma bumpLo {Ψ} (as : AS Ψ) (hk : k < K) : Lo Ψ (fun x => (∑ i, Gj g (NS + k) (x i) - av g k) ^ 2 + (∑ i, Gj g (NS + k) (σ (x i)) - av g k) ^ 2) (fun u => brk g k u + brk g k (mi u)) (0 + 0) := by
  have c := H.cb (j := NS + k) ◇
  --> c : CB (Gj g (NS + k))
  have n (x) : Continuous (lc NE x (ev g)).f := (lc_mem (P := Ni) (b := ev g) (fun _ _ => H.lcN ◇ ..) x).1.continuous
  have b (m) : Continuous (bt g k m).f := (((c.1.mul (n (Ue g k m))).const_mul (la g k)).sub (n (gam g k m))).congr fun x => by simp [bt, ml_f c, Ph]
  have o (m hm l hl) := And.intro (H.PhON hk m hm l hl) (H.perp hk m l)
  --> o : ∀ m < NP, ∀ l < NP, (ip (Ph g k m)) (Ph g k l) = dl m l ∧ (ip (Ph g k m)) (bt g k l) = 0
  refine (Lo.bump as (p := dp g k) (q := dq g k) (C := Cm g k) c (av g k) (fun m => ⟨Ph g k m, n _⟩) (fun m => ⟨_, b m⟩) o (H.f15 k hk)).add ?_
  --> ⊢ Lo Ψ (fun x => (∑ i, Gj g (NS + k) (σ (x i)) - av g k) ^ 2) (fun u => brk g k (mi u)) 0
  have := Lo.bump as (n := NP) (p := dp g k) (q := dq g k) (C := Cm g k) c.σ (av g k) (fun m => ⟨mi (Ph g k m), (n _).comp σ.continuous⟩) (fun m => ⟨mi (bt g k m), (b m).comp σ.continuous⟩)
    (by simp only [ip_mi, mimi]; exact o) (H.f15 k hk)
  --> this : Lo Ψ (fun x => (∑ i, Gj g (NS + k) (σ (x i)) - av g k) ^ 2) (br NP (dp g k) (dq g k) (Cm g k) (fun x => Gj g (NS + k) (σ x)) (fun m => { v := mi (Ph g k m), c := ⋯ }.v) fun m => { v := mi (bt g k m), c := ⋯ }.v) 0
  unfold br at this
  simp only [← ml_mi c c.σ fun _ => rfl, ip_mi, mimi] at this; exact this
lemma energy {E} (h : E ≤ elec g) : EnergyAtLeast 18 9 (nucs g) E := by
  obtain ⟨-, -, -, -, -, t, e0, e1⟩ := H.pos
  --> t : tau + 64 * eH 0 + 8 * eH 1 ≤ 1 / 2;  e0 : 0 ≤ eH 0;  e1 : 0 ≤ eH 1
  refine many (Rn g) (fun Ψ s as => ?_) (h.trans H.f31.1)
  --> Ψ : W;  s : Sm Ψ;  as : AS Ψ
  --> ⊢ ∃ P h c, Lo Ψ P h c ∧ (∀ u ∈ Ni, 0 ≤ (KK u) u / 2 + h u) ∧ ∀ (x : Cf), (∀ (i j : Fin 18), i ≠ j → x i ≠ x j) → (∀ (i : Fin 18) (n : ℕ), x i ≠ Rn g n) → P x + (E - c) ≤ potential (nucs g) x
  have y (n) := Lo.hardy s (Rn g n)
  --> y : ∀ (n : ℕ), Lo Ψ (fun x => -∑ i, (‖x i - Rn g n‖ ^ 2)⁻¹) (fun u => -8 * ((KK u) u / 2)) 0
  refine ⟨_, _, _, (((Lo.loc Ψ (H.wcb.add (.const (kp g)))).add (Lo.sum fun k hk => (H.bumpLo as hk).smul (half_pos (H.f5 k hk).2.1).le)).add
    (Lo.sum (n := 2) fun e _ => Lo.sum (n := NZ) fun i _ => Lo.pauli as ⟨ze g e i, (H.lcN ◇ ..).1.continuous⟩)).add
    ((((y 0).add (y 2)).smul (c := 8 * eH 0) (by positivity)).add (((y 1).add (y 3)).smul e1)), fun u hu => ?_, fun x a b => ?_⟩
  --> u : V;  hu : u ∈ Ni
  --> ⊢ 0 ≤ (KK u) u / 2 + ((ip ((ml fun x => WW g x + kp g) u)) u + ∑ i ∈ range K, wt g i / 2 * (brk g i u + brk g i (mi u)) + ∑ i ∈ range 2, ∑ i_1 ∈ range NZ, (ip { v := ze g i i_1, c := ⋯ }.v) u * (ip { v := ze g i i_1, c := ⋯ }.v) u + (8 * eH 0 * (-8 * ((KK u) u / 2) + -8 * ((KK u) u / 2)) + eH 1 * (-8 * ((KK u) u / 2) + -8 * ((KK u) u / 2))))
  · linear_combination H.one hu + mul_le_mul_of_nonneg_right t (KK_nn u)
  --> x : Cf;  a : ∀ (i j : Fin 18), i ≠ j → x i ≠ x j;  b : ∀ (i : Fin 18) (n : ℕ), x i ≠ Rn g n  ⊢ (long)
  have L := sum_le_sum (s := univ) fun i _ => H.loc (b i)
  --> L : ∑ i, (WW g (x i) + (List.map (fun n => n.1 / ‖x i - n.2‖) (nucs g)).sum + kk g (x i) (x i) / 2) ≤ ∑ i, (hart g (x i) + ∑ s ∈ range 8, cw s * wp1 g s (x i) + (∑ s ∈ range 8, cw s) / 2 + (8 * eH 0 * ((‖x i - Rn g 0‖ ^ 2)⁻¹ + (‖x i - Rn g 2‖ ^ 2)⁻¹) + eH 1 * ((‖x i - Rn g 1‖ ^ 2)⁻¹ + (‖x i - Rn g 3‖ ^ 2)⁻¹)))
  --> ⊢ (long)
  have Q := sum_le_sum (s := univ) fun i _ => sum_le_sum (s := Iio i) fun j hj => H.kern (a i j (mem_Iio.1 hj).ne')
  --> Q : ∑ i, ∑ i_1 < i, kk g (x i) (x i_1) ≤ ∑ i, ∑ i_1 < i, (1 / ‖x i - x i_1‖ + 1e-9)  ⊢ (long)
  have P := pairs (fun i j => kk g (x i) (x j)) fun i j => by rw [kk, kk, norm_sub_rev]; /-> i j : Fin 18  ⊢ ∑ k ∈ range K, wt g k * (Gj g (NS + k) (x i) * Gj g (NS + k) (x j) + Gj g (NS + k) (σ (x i)) * Gj g (NS + k) (σ (x j))) + ∑ s ∈ range 8, cw s * rexp (-(be s / 2 * ‖x j - x i‖ ^ 2)) = ∑ k ∈ range K, wt g k * (Gj g (NS + k) (x j) * Gj g (NS + k) (x i) + Gj g (NS + k) (σ (x j)) * Gj g (NS + k) (σ (x i))) + ∑ s ∈ range 8, cw s * rexp (-(be s / 2 * ‖x j - x i‖ ^ 2)) -/ exact congrArg₂ _ (sc fun _ _ => by ring) rfl
  --> P : ∑ i, ∑ j, kk g (x i) (x j) = ∑ i, kk g (x i) (x i) + 2 * ∑ i, ∑ j < i, kk g (x i) (x j)  ⊢ (long)
  have Wd := sle (n := 8) fun s hs => mul_le_mul_of_nonneg_left (show 2 * ∑ i, wp1 g s (x i) ≤ _ + wcon g s from wide (n := 4 + 4) (H.f9 s hs).1 (wv g s) (fun j => ja g (wj s j)) (fun j => jz g (wj s j)) (fun j hj => by
    --> s : ℕ;  hs : s < 8;  j : ℕ;  hj : j < 4 + 4  ⊢ 0 < ja g (wj s j) ∧ ja g (wj s j) < be s
    have k := (H.f9 s hs).2.2
    --> k : ∀ i < 4, wi s i < NS ∧ ∀ g < 4, 0 < ja g (wi s i) ∧ ja g (wi s i) < be s
    unfold wj; split_ifs with l; /-> l : j < 4  ⊢ 0 < ja g (wi s j) ∧ ja g (wi s j) < be s -/ exact (k j l).2 g H.lt
    --> l : ¬j < 4  ⊢ 0 < ja g (NJ + wi s (j - 4)) ∧ ja g (NJ + wi s (j - 4)) < be s
    obtain ⟨k1, k2⟩ := k (j - 4) ◇
    --> k1 : wi s (j - 4) < NS;  k2 : ∀ g < 4, 0 < ja g (wi s (j - 4)) ∧ ja g (wi s (j - 4)) < be s
    rw [(H.f4 (wi s (j - 4)) ◇).1]; exact k2 g H.lt) x) (H.f9 s hs).2.1
  --> Wd : ∑ i ∈ range 8, cw i * (2 * ∑ i_1, wp1 g i (x i_1)) ≤ ∑ i ∈ range 8, cw i * (∑ i_1, ∑ j, rexp (-(be i / 2 * ‖x i_1 - x j‖ ^ 2)) + wcon g i)
  --> ⊢ (long)
  have N : ∑ i : Fin 18, ∑ j ∈ Iio i, (0.000000001 : ℝ) ≤ 0.000001 := by simp only [sum_const, Fin.card_Iio]; /-> ⊢ ∑ x, ↑x • 1e-9 ≤ 1e-6 -/ norm_num [Fin.sum_univ_succ]
  have KK : ∑ k ∈ range K, wt g k / 2 * ((∑ i, Gj g (NS + k) (x i) - av g k) ^ 2 + (∑ i, Gj g (NS + k) (σ (x i)) - av g k) ^ 2) =
      (∑ i, ∑ j, kk g (x i) (x j) - ∑ s ∈ range 8, cw s * ∑ i, ∑ j, exp (-(be s / 2 * ‖x i - x j‖ ^ 2))) / 2 - ∑ i, hart g (x i) + ∑ k ∈ range K, wt g k * av g k ^ 2 := by
    simp only [kk, hart, sum_add_distrib, sum_comm (s := univ) (t := range _), ← mul_sum, ← sum_mul, add_sub_cancel_right]
    --> ⊢ … = (∑ x_1 ∈ range K, wt g x_1 * ((∑ i, Gj g (NS + x_1) (x i)) * ∑ i, Gj g (NS + x_1) (x i) + (∑ i, Gj g (NS + x_1) (σ (x i))) * ∑ i, Gj g (NS + x_1) (σ (x i)))) / 2 - ∑ x_1 ∈ range K, wt g x_1 * av g x_1 * (∑ x_2, Gj g (NS + x_1) (x x_2) + ∑ x_2, Gj g (NS + x_1) (σ (x x_2))) + ∑ k ∈ range K, wt g k * av g k ^ 2
    rw [sum_div, ← sum_sub_distrib, ← sum_add_distrib]; /-> ⊢ … = ∑ x_1 ∈ range K, (… / 2 - … + wt g x_1 * av g x_1 ^ 2) -/ exact sc fun _ _ => by ring
  have Z (e i) : ip (ze g e i) (ze g e i) = ∑ b ∈ range M1, ZO g e i b * zeta g e i b :=
    (lc_r ..).trans (sc fun b _ => congrArg (· * _) ((lc_l ..).trans (sc fun a _ => by rw [H.Om_ok ◇ ◇])))
  simp only [KK, Z, potential]
  simp only [elec, mul_add (cw _), mul_left_comm (cw _) 2, sum_add_distrib, sum_sub_distrib, sum_comm (s := univ) (t := range _), ← mul_sum, ← sum_mul, ← sum_div, Fin.sum_const, nsmul_eq_mul, Nat.cast_ofNat, sum_const_zero] at h L Q Wd ⊢
  --> h : E ≤ -2 * ∑ i ∈ range 2, ∑ i_1 ∈ range NZ, ∑ b ∈ range M1, ZO g i i_1 b * zeta g i i_1 b - 18 * kp g - ∑ k ∈ range K, wt g k * av g k ^ 2 - ((∑ i ∈ range 8, cw i) * 18 + ∑ x ∈ range 8, cw x * wcon g x) / 2 - 1e-6
  --> L : ∑ x_1, WW g (x x_1) + ∑ x_1, (List.map (fun n => n.1 / ‖x x_1 - n.2‖) (nucs g)).sum + (∑ i, kk g (x i) (x i)) / 2 ≤ ∑ x_1, hart g (x x_1) + ∑ x_1 ∈ range 8, cw x_1 * ∑ i, wp1 g x_1 (x i) + (18 * ∑ s ∈ range 8, cw s) / 2 + (8 * eH 0 * (∑ x_1, (‖x x_1 - Rn g 0‖ ^ 2)⁻¹ + ∑ x_1, (‖x x_1 - Rn g 2‖ ^ 2)⁻¹) + eH 1 * (∑ x_1, (‖x x_1 - Rn g 1‖ ^ 2)⁻¹ + ∑ x_1, (‖x x_1 - Rn g 3‖ ^ 2)⁻¹))
  --> Q : ∑ i, ∑ i_1 < i, kk g (x i) (x i_1) ≤ ∑ x_1, ∑ x_2 < x_1, 1 / ‖x x_1 - x x_2‖ + ∑ x, ∑ x < x, 1e-9
  --> Wd : 2 * ∑ i ∈ range 8, cw i * ∑ i_1, wp1 g i (x i_1) ≤ ∑ x_1 ∈ range 8, cw x_1 * ∑ i, ∑ j, rexp (-(be x_1 / 2 * ‖x i - x j‖ ^ 2)) + ∑ x ∈ range 8, cw x * wcon g x
  --> ⊢ (long)
  linarith only [h, L, Q, Wd, P, N]
lemma total : TotalEnergyAtLeast 18 9 (nucs g) (low g) := H.energy (by
  --> ⊢ low g - nuclearRepulsion (nucs g) ≤ elec g
  have e (a b) : ‖Rn g a - Rn g b‖ = dis g (a / 2) (a % 2) (b / 2) (b % 2) := by
    rw [← sqrt_sq (norm_nonneg _), nsq]; /-> ⊢ √((Rn g a - Rn g b).ofLp 0 ^ 2 + (Rn g a - Rn g b).ofLp 1 ^ 2 + (Rn g a - Rn g b).ofLp 2 ^ 2) = … -/ simp [Rn, pt, dis, sum_range_succ]
  have := H.f31.2
  --> this : low g ≤ elec g + vnn g
  simp only [nuclearRepulsion, nucs, List.map, List.sum_cons, List.sum_nil, e, vnn, Nat.reduceDiv, Nat.reduceMod] at this ⊢
  --> this : low g ≤ elec g + (8 / dis g 0 0 0 1 + 64 / dis g 0 0 1 0 + 8 / dis g 0 0 1 1 + 8 / dis g 0 1 1 0 + 1 / dis g 0 1 1 1 + 8 / dis g 1 0 1 1)
  --> ⊢ low g - (8 * 1 / dis g 0 0 0 1 + (8 * 8 / dis g 0 0 1 0 + (8 * 1 / dis g 0 0 1 1 + 0)) + (1 * 8 / dis g 0 1 1 0 + (1 * 1 / dis g 0 1 1 1 + 0) + (8 * 1 / dis g 1 0 1 1 + 0 + (0 + 0)))) ≤ elec g
  linear_combination this)
end Ok
lemma geo (k : Fin 4) : geometries k = nucs k := by
  fin_cases k <;> simp [geometries, nucs, Rn, pt, sd, az, atom, hx] <;> norm_num
lemma final (F : Facts) {a b c d E : ℝ} (h : a ≤ low 0 ∧ b ≤ low 1 ∧ c ≤ low 2 ∧ d ≤ low 3) (k : E ≤ (a + b + c + d) / 4) : Claim E :=
  ⟨fun k => low k, fun k => by rw [geo]; exact Ok.total ⟨F, k.2⟩, by rw [← Finset.sum_range]; simp only [sum_range_succ, sum_range_zero]; /-> ⊢ E ≤ (0 + low 0 + low 1 + low 2 + low 3) / 4 -/ linarith⟩
end HP
end
end

theorem main : Facts → Claim (-157.362875) :=
  fun F => HP.final F F.2.2.2.2.2.2.2.2.2.2.2.2.2.2.2.2.2.2.2.2.2.2.2.2.2.2.2.2.2.2.2.2.1 (by norm_num)
```
